# Energy of the complex He·Be: bounds proved in Lean

## Problem

I want rigorous lower and upper bounds on the ground-state energy of the complex He·Be, in hartree. It has 6 electrons, whose total spin is free. The Hamiltonian is the nonrelativistic Coulomb one, with fixed point nuclei, and the energy includes their repulsion. The Lean file below gives their positions in bohr.

## Result

The exact value is between -17.622536 and -17.566045. The bounds differ by 0.32% of the size of the lower one.

## The claim in Lean 4

```lean
import Mathlib

open MeasureTheory

abbrev Space := EuclideanSpace ℝ (Fin 3)

/-- `N` quantum particles: their masses, their potential energy, and a condition on their wave function. -/
structure Particles (N : ℕ) where
  mass : Fin N → ℝ
  potential : (Fin N → Space) → ℝ
  Allowed : ((Fin N → Space) → ℝ) → Prop

def Particles.IsState {N : ℕ} (S : Particles N) (ψ : (Fin N → Space) → ℝ) : Prop :=
  ContDiff ℝ (⊤ : ℕ∞) ψ ∧ HasCompactSupport ψ ∧ S.Allowed ψ ∧ ∫ x, ψ x ^ 2 = 1

noncomputable def kinetic {N : ℕ} (mass : Fin N → ℝ) (ψ : (Fin N → Space) → ℝ)
    (x : Fin N → Space) : ℝ :=
  ∑ i, ∑ k, fderiv ℝ ψ x (Pi.single i (EuclideanSpace.single k 1)) ^ 2 / (2 * mass i)

noncomputable def Particles.energy {N : ℕ} (S : Particles N) (ψ : (Fin N → Space) → ℝ) : ℝ :=
  ∫ x, (kinetic S.mass ψ x + S.potential x * ψ x ^ 2)

noncomputable def Particles.groundEnergy {N : ℕ} (S : Particles N) : ℝ :=
  sInf (S.energy '' {ψ | S.IsState ψ})

/-- The Pauli principle for electrons, of which the first `up` have spin up and the rest spin down. -/
def Pauli {N : ℕ} (up : ℕ) (ψ : (Fin N → Space) → ℝ) : Prop :=
  ∀ i j : Fin N, i ≠ j → (i.val < up ↔ j.val < up) → ∀ x, ψ (x ∘ Equiv.swap i j) = -ψ x

/-- The Coulomb energy of electrons at `x`, among nuclei given as (charge, position). -/
noncomputable def coulomb {N : ℕ} (nuclei : List (ℝ × Space)) (x : Fin N → Space) : ℝ :=
  ∑ i, ((∑ j ∈ Finset.Iio i, 1 / ‖x i - x j‖) - (nuclei.map fun n => n.1 / ‖x i - n.2‖).sum)

/-- The Coulomb repulsion of the nuclei, with each pair counted once. -/
noncomputable def nuclearRepulsion : List (ℝ × Space) → ℝ
  | [] => 0
  | n :: rest => (rest.map fun m => n.1 * m.1 / ‖n.2 - m.2‖).sum + nuclearRepulsion rest

/-- `N` electrons, `up` of them with spin up, among fixed nuclei. -/
noncomputable def molecule (N up : ℕ) (nuclei : List (ℝ × Space)) : Particles N where
  mass _ := 1
  potential x := coulomb nuclei x + nuclearRepulsion nuclei
  Allowed := Pauli up

/-- The same particles, with a further condition on their wave function. -/
def Particles.restrict {N : ℕ} (S : Particles N) (P : ((Fin N → Space) → ℝ) → Prop) : Particles N :=
  { S with Allowed := fun ψ => S.Allowed ψ ∧ P ψ }

/-- The same particles, with `V` added to their potential energy. -/
def Particles.perturb {N : ℕ} (S : Particles N) (V : (Fin N → Space) → ℝ) : Particles N :=
  { S with potential := fun x => S.potential x + V x }

/-- The energy levels, by the min-max principle. They are counted from 0, with multiplicity. -/
noncomputable def Particles.level {N : ℕ} (S : Particles N) (k : ℕ) : ℝ :=
  sInf {E | ∃ ψ : Fin (k + 1) → (Fin N → Space) → ℝ, ∀ c : Fin (k + 1) → ℝ, ∑ a, c a ^ 2 = 1 →
    S.IsState (∑ a, c a • ψ a) ∧ S.energy (∑ a, c a • ψ a) ≤ E}

noncomputable def mean {N : ℕ} (f ψ : (Fin N → Space) → ℝ) : ℝ :=
  ∫ x, f x * ψ x ^ 2

/-- The value of `A` in the ground state, or its least value if there are several: the lower limit of
`A ψ` as the energy of `ψ` tends to the lowest. -/
noncomputable def Particles.groundValue {N : ℕ} (S : Particles N) (A : ((Fin N → Space) → ℝ) → ℝ) : ℝ :=
  sSup {a | ∃ ε > 0, ∀ ψ, S.IsState ψ → S.energy ψ ≤ S.groundEnergy + ε → a ≤ A ψ}

noncomputable def nuclei : List (ℝ × Space) :=
  [(2, !₂[0, 0, -5.286]), (4, !₂[0, 0, 2.643])]

noncomputable def quantity : ℝ :=
  (molecule 6 3 nuclei).groundEnergy

def Claim (bound : ℝ) : Prop :=
  bound ≤ quantity
```

## Numerical facts

These assertions were checked in ball arithmetic. The proof assumes them, as the proposition `Facts` about exact real numbers, with their definitions in the namespace `Numerics`. A body of `...` stands for an array in the certificate.

```python
# Left out here: 126 repetitive lines, which define qm_gauss_derivative, qm_gauss_coefficient, qm_boys_down, qm_hermite_coulomb, qm_expansion, qm_product, qm_overlap, qm_slopes, qm_triple, qm_cell, qm_below_gaussian, qm_below_shell and more.

def exd(e: Nat) -> Real: ...
def ecd(e: Nat) -> Nat: ...
def aed(a: Nat) -> Nat: ...
def axd(a: Nat) -> Nat: ...
def ayd(a: Nat) -> Nat: ...
def aLd(a: Nat) -> Nat: ...
def amd(a: Nat) -> Nat: ...
def mpw(a: Nat, m: Nat, k: Nat) -> Nat: ...
def mcd(a: Nat, m: Nat) -> Real: ...
def mcw(a: Nat, m: Nat) -> Nat: ...
def hI(h: Nat) -> Nat: ...
def hJ(h: Nat) -> Nat: ...
def hV(h: Nat) -> Nat: ...
def hcnt(L: Nat) -> Nat: ...
def hidx(i: Nat, j: Nat, v: Nat) -> Nat: ...
def pid(e: Nat, f: Nat) -> Nat: ...
def pe1(P: Nat) -> Nat: ...
def pe2(P: Nat) -> Nat: ...
def dims(i: Nat) -> Nat: ...
def fo(i: Nat) -> Nat: ...
def fld(i: Nat) -> Nat: ...
def fc(i: Nat, k: Nat) -> Real: ...
def elim(e: Nat) -> Nat: ...
nE = dims(0) + 1
nA = dims(1)
nPP = nE * (nE + 1) // 2
@table(2)
def cz(c: Nat) -> Real:
    return 2.643 if c == 0 else -5.286
@table(nE)
def ex(e: Nat) -> Real:
    return max(exd(e), 1 / 1024)
@table(2, nE)
def ez(z: Nat, e: Nat) -> Real:
    return 0 if z == 0 else cz(ecd(e))
@table(2 * nA)
def aE(a: Nat) -> Nat:
    return aed(a) % nE
def aX(a: Nat) -> Nat:
    return axd(a) % 2
def aY(a: Nat) -> Nat:
    return ayd(a) % 2
def aL(a: Nat) -> Nat:
    return min(aLd(a), 8)
def aM(a: Nat) -> Nat:
    return amd(a) if a < 2 * nA else 0
@table(2 * nA, 32)
def mc(a: Nat, m: Nat) -> Real:
    return mcd(a, m) * ex(aE(a)) ** mcw(a, m)
def fl(i: Nat) -> Nat:
    return fld(i) if fo(i) + fld(i) <= nA else 0
@table(nPP)
def pp(P: Nat) -> Real:
    return ex(pe1(P)) + ex(pe2(P))
@table(nPP)
def pz(P: Nat) -> Real:
    return (ex(pe1(P)) * ez(1, pe1(P)) + ex(pe2(P)) * ez(1, pe2(P))) / pp(P)
@table(2, nE, nE)
def eu(z: Nat, e: Nat, f: Nat) -> Real:
    return 0 if ecd(e) == ecd(f) else ex(f) * (ez(z, f) - ez(z, e)) / (ex(e) + ex(f))
@table(nE, nE)
def eh(e: Nat, f: Nat) -> Real:
    return 1 / (2 * (ex(e) + ex(f)))
@table(2, nE, nE, 9, 9, 17)
def EP(z: Nat, e: Nat, f: Nat, i: Nat, j: Nat, t: Nat) -> Real:
    return 0 if i + j < t else 0 if elim(e) < i or elim(f) < j else (
        (0 if t == 0 else eh(e, f) * EP(z, e, f, i - 1, j, t - 1))
        + eu(z, e, f) * EP(z, e, f, i - 1, j, t) + (t + 1) * (0 if i + j < t + 2 else EP(z, e, f, i - 1, j, t + 1))
    ) if i > 0 else (
        (0 if t == 0 else eh(e, f) * EP(z, e, f, i, j - 1, t - 1))
        + eu(z, f, e) * EP(z, e, f, i, j - 1, t) + (t + 1) * EP(z, e, f, i, j - 1, t + 1)
    ) if j > 0 else exp(-(ex(e) * ex(f) / (ex(e) + ex(f))) * (ez(z, e) - ez(z, f)) ** 2)
def oX(a: Nat, b: Nat) -> Nat:
    return (aX(a) + aX(b)) % 2
def oY(a: Nat, b: Nat) -> Nat:
    return (aY(a) + aY(b)) % 2
def nH(a: Nat, b: Nat) -> Nat:
    return hcnt(aL(a) + aL(b) - oX(a, b) - oY(a, b))
def dent(a: Nat, b: Nat, t: Nat, u: Nat, v: Nat) -> Real:
    return sum(mc(a, m) * sum(
        0 if mpw(a, m, 0) + mpw(b, k, 0) < t or mpw(a, m, 1) + mpw(b, k, 1) < u or mpw(a, m, 2) + mpw(b, k, 2) < v else
        mc(b, k) * (EP(0, aE(a), aE(b), mpw(a, m, 0), mpw(b, k, 0), t) * EP(0, aE(a), aE(b), mpw(a, m, 1), mpw(b, k, 1), u)
        * EP(1, aE(a), aE(b), mpw(a, m, 2), mpw(b, k, 2), v)) for k in range(aM(b))) for m in range(aM(a)))
def den(a: Nat, b: Nat, h: Nat) -> Real:
    return dent(a, b, 2 * hI(h) + oX(a, b), 2 * hJ(h) + oY(a, b), hV(h))
@table(30)
def dd(i: Nat) -> Real:
    return 1 if i == 0 else -2 * (2 * i - 1) * dd(i - 1)
@table(20, 20)
def dd2(i: Nat, j: Nat) -> Real:
    return dd(i) * dd(j)
def gdr(k: Nat, n: Nat, q: Real, x: Real, a: Real, b: Real) -> Real:
    return a if k == 0 else gdr(k - 1, n + 1, q, x, q * (x * a + n * b), a)
# the overlap of a Hermite Gaussian with a Gaussian, without its factor dd2
def gterm(p: Real, q: Real, x: Real, s: Nat, v: Nat) -> Real:
    w = 1 / (p + q)
    r = p * q * w
    y = pi * w
    return y * sqrt(y) * r ** s * gdr(v, 0, -2 * r, x, 1, 0) * exp(-r * x ** 2)
def lapc(a: Nat, m: Nat, k: Nat, w: Nat) -> Real:
    l = real(mpw(a, m, k))
    return mc(a, m) * (l * (l - 1) if w == 0 else -2 * ex(aE(a)) * (2 * l + 1) if w == 1 else 4 * ex(aE(a)) ** 2)
def lapp(a: Nat, m: Nat, k: Nat, w: Nat, j: Nat) -> Nat:
    return mpw(a, m, j) + 2 * w - 2 if j == k else mpw(a, m, j)
assert all(mpw(a, m, 0) % 2 == aX(a) and mpw(a, m, 1) % 2 == aY(a) and mpw(a, m, 0) + mpw(a, m, 1) + mpw(a, m, 2) <= aL(a) and aL(a) <= elim(aE(a)) for a in range(2 * nA) for m in range(aM(a)))
assert all((pe1(pid(e, f)) == e and pe2(pid(e, f)) == f) or (pe1(pid(e, f)) == f and pe2(pid(e, f)) == e) for e in range(nE) for f in range(nE))
assert all(hidx(hI(h), hJ(h), hV(h)) == h for L in range(17) for h in range(hcnt(L)))
assert all(L < 2 * i + 2 * j + v or (hidx(i, j, v) < hcnt(L) and hI(hidx(i, j, v)) == i and hJ(hidx(i, j, v)) == j and hV(hidx(i, j, v)) == v) for L in range(17) for i in range(9) for j in range(9) for v in range(17))
assert all(aE(a + nA) == aE(a) and all(
    sum(lapc(a, m, k, w) if lapp(a, m, k, w, 0) == i and lapp(a, m, k, w, 1) == j and lapp(a, m, k, w, 2) == v else 0 for m in range(aM(a)) for k in range(3) for w in range(3))
    == sum(mc(a + nA, m) if mpw(a + nA, m, 0) == i and mpw(a + nA, m, 1) == j and mpw(a + nA, m, 2) == v else 0 for m in range(aM(a + nA)))
    for i in range(11) for j in range(11) for v in range(11)) for a in range(nA))

def Vad(t: Nat) -> Real: ...
def Vc(c: Nat, t: Nat) -> Real: ...
def Kad(t: Nat) -> Real: ...
def Kcd(t: Nat) -> Real: ...
def Lad(t: Nat) -> Real: ...
def Lc(t: Nat) -> Real: ...
def Oad(t: Nat) -> Real: ...
def Oc(t: Nat) -> Real: ...
def qs(c: Nat) -> Real: ...
def sig(c: Nat) -> Real: ...
def bwd(c: Nat) -> Real: ...
def Zh(c: Nat) -> Real: ...
def th(z: Nat) -> Real: ...
def meshd(i: Nat) -> Real: ...
def rdim(i: Nat) -> Nat: ...
nV = rdim(0)
nK = rdim(1)
nL = rdim(2)
nW = rdim(3)
nM = rdim(4) + 1
@table(nV)
def Va(t: Nat) -> Real:
    return max(Vad(t), 1 / 100000000000000000000)
def Ka(t: Nat) -> Real:
    return abs(Kad(t))
def Kc(t: Nat) -> Real:
    return abs(Kcd(t))
def La(t: Nat) -> Real:
    return abs(Lad(t))
def Oa(t: Nat) -> Real:
    return abs(Oad(t))
def bw(c: Nat) -> Real:
    return abs(bwd(c))
def mesh(i: Nat) -> Real:
    return 0 if i == 0 or i == nM else meshd(i)
def meshw(i: Nat) -> Real: ...
nN = rdim(5) + 1
def mesh2(i: Nat) -> Real:
    return 0 if i == 0 or i == nN else meshw(i)
def meshc(i: Nat) -> Real: ...
nC = rdim(6) + 1
def mesh3(i: Nat) -> Real:
    return 0 if i == 0 or i == nC else meshc(i)
def bg(c: Real, a: Real, r: Real, R: Real, k: Nat) -> Real:
    return (c if k == 0 else 0) if a == 0 else qm_below_gaussian(c, a, 10, r, R, k)
def Zn(c: Nat) -> Real:
    return 4 if c == 0 else 2
def PL(r: Real, R: Real, k: Nat) -> Real:
    return qm_below_poles(0, 1, 10, r, R, k) + sum(bg(-Lc(t), La(t), r, R, k) for t in range(nL))
def PV(c: Nat, r: Real, R: Real, k: Nat) -> Real:
    return qm_below_poles(Zn(c) / 1000000, -Zn(c), 10, r, R, k) + sum(bg(qs(c) * Kc(t), Ka(t), r, R, k) for t in range(nK)) + sum(bg(-Vc(c, t), Va(t), r, R, k) for t in range(nV))
def PW(r: Real, R: Real, k: Nat) -> Real:
    return sum(sum(bg(Oc(t) * Lc(u), Oa(t) + La(u), r, R, k) for u in range(nL)) + sum(bg(-(Oc(t) * Kc(u)), Oa(t) + Ka(u), r, R, k) for u in range(nK)) + bg(Oc(t) * 0.001, Oa(t), r, R, k) for t in range(nW))
def PO(r: Real, R: Real, k: Nat) -> Real:
    return sum(bg(Oc(t), Oa(t), r, R, k) for t in range(nW))
def PC(c: Nat, r: Real, R: Real, k: Nat) -> Real:
    w = th(c) - 0.0008
    return qm_below_poles(0.0001, 0, 10, r, R, k) + sum(bg(w * Zh(c) * Lc(t), 2 * bw(c) + La(t), r, R, k) for t in range(nL)) + bg(-(w * (Zh(c) ** 2 / 50 + 3 * bw(c))), 2 * bw(c), r, R, k) + sum(bg(Vc(c, t), Va(t), r, R, k) for t in range(nV))
assert all(-0.000000001 <= PL(mesh3(i), mesh3(i + 1), 0) + sum(min(0, PL(mesh3(i), mesh3(i + 1), k + 1)) for k in range(10)) for i in range(nC))
assert all(-0.000001 <= PV(c, mesh(i), mesh(i + 1), 0) + sum(min(0, PV(c, mesh(i), mesh(i + 1), k + 1)) for k in range(10)) for c in range(2) for i in range(nM))
assert all(1 <= PW(mesh2(i), mesh2(i + 1), 0) + sum(min(0, PW(mesh2(i), mesh2(i + 1), k + 1)) for k in range(10)) for i in range(nN))
assert all(0.000001 <= PO(mesh(i), mesh(i + 1), 0) + sum(min(0, PO(mesh(i), mesh(i + 1), k + 1)) for k in range(10)) for i in range(nM))
assert all(-sig(c) <= PC(c, mesh3(i), mesh3(i + 1), 0) + sum(min(0, PC(c, mesh3(i), mesh3(i + 1), k + 1)) for k in range(10)) for c in range(2) for i in range(nC))
assert all(0.0008 <= th(c) and th(c) <= 1 and 0 < Zh(c) and Zh(c) <= 10 for c in range(2))

def wl(w: Nat, P: Nat) -> Nat: ...
def opar(i: Nat) -> Real: ...
def glam(i: Nat) -> Real: ...
def gdn(i: Nat) -> Real: ...
def WW(j: Nat, p: Nat) -> Real: ...
nB = dims(2)
nO = dims(3)
nF = nO + 60
def nT(w: Nat) -> Nat:
    return 1 if w == 0 else nV if w < 3 else nV * nV
def kc1(w: Nat) -> Nat:
    return 1 if w == 4 else 0
def kc2(w: Nat) -> Nat:
    return 0 if w == 3 else 1
@table(6, nV * nV)
def tA(w: Nat, t: Nat) -> Real:
    return 0 if w == 0 else Va(t % nV) if w < 3 else Va(t // nV) + Va(t % nV)
@table(6, nV * nV)
def tZ(w: Nat, t: Nat) -> Real:
    return 0 if w == 0 else cz(w - 1) if w < 3 else (Va(t // nV) * cz(kc1(w)) + Va(t % nV) * cz(kc2(w))) / (Va(t // nV) + Va(t % nV))
@table(6, nV * nV)
def tC(w: Nat, t: Nat) -> Real:
    return 1 if w == 0 else Vc(w - 1, t % nV) if w < 3 else Vc(kc1(w), t // nV) * Vc(kc2(w), t % nV) * exp(-(Va(t // nV) * Va(t % nV) / (Va(t // nV) + Va(t % nV))) * (cz(kc1(w)) - cz(kc2(w))) ** 2)
def WV(w: Nat, P: Nat, s: Nat, v: Nat) -> Real:
    return sum(tC(w, t) * gterm(pp(P), tA(w, t), pz(P) - tZ(w, t), s, v) for t in range(nT(w)))
@table(nPP, 6, 8, 15)
def WT(P: Nat, w: Nat, s: Nat, v: Nat) -> Real:
    return WV(w, P, s, v) if 2 * s + v < wl(w, P) else 0
def WL(w: Nat, P: Nat, s: Nat, v: Nat) -> Real:
    return WT(P, w, s, v) if 2 * s + v < wl(w, P) else WV(w, P, s, v)
def lA(z: Nat) -> Real:
    return 0 if z == 1 else 1
def lB(z: Nat) -> Real:
    return 0 if z == 0 else 1
def sh(z: Nat) -> Real:
    return sig(z) + 0.000001 if z < 2 else opar(2)
@table(3, 2, 6)
def lam(z: Nat, k: Nat, w: Nat) -> Real:
    return (sh(z) if w == 0 else lA(z) if w == 1 else lB(z)) if k == 0 else (
        sh(z) ** 2 if w == 0 else 2 * sh(z) * lA(z) if w == 1 else 2 * sh(z) * lB(z) if w == 2 else lA(z) ** 2 if w == 3 else lB(z) ** 2 if w == 4 else 2 * lA(z) * lB(z))
def pot(z: Nat, k: Nat, a: Nat, b: Nat) -> Real:
    return sum(den(a, b, h) * (dd2(hI(h), hJ(h)) * sum(lam(z, k, w) * WL(w, pid(aE(a), aE(b)), hI(h) + hJ(h), hV(h)) for w in range(3 + 3 * k))) for h in range(nH(a, b))) if oX(a, b) == 0 and oY(a, b) == 0 else 0
def Sx(a: Nat, b: Nat) -> Real:
    return dent(a, b, 0, 0, 0) * sqrt(pi / (ex(aE(a)) + ex(aE(b)))) ** 3
def Hx(z: Nat, a: Nat, b: Nat) -> Real:
    return -th(z) / 2 * Sx(a + nA, b) + pot(z, 0, a, b)
def Gx(z: Nat, a: Nat, b: Nat) -> Real:
    return th(z) ** 2 / 4 * Sx(a + nA, b + nA) + -th(z) / 2 * pot(z, 0, a + nA, b) + -th(z) / 2 * pot(z, 0, b + nA, a) + pot(z, 1, a, b)
@table(nA, nA)
def St(a: Nat, b: Nat) -> Real:
    return Sx(a, b)
@table(nA, nA)
def HT(a: Nat, b: Nat) -> Real:
    return Hx(2, a, b) if nB <= a else 0
@table(nA, nA)
def Gt(a: Nat, b: Nat) -> Real:
    return Gx(2, a, b) if nB <= b and b <= a else 0
def HL(z: Nat, a: Nat, b: Nat) -> Real:
    return HT(a, b) if z == 2 and nB <= a else Hx(z, a, b)
def Gl(z: Nat, a: Nat, b: Nat) -> Real:
    return Gt(a, b) if z == 2 and nB <= b and b <= a else Gt(b, a) if z == 2 and nB <= a and a <= b else Gx(z, a, b)
def Hh(z: Nat, i: Nat, b: Nat) -> Real:
    return sum(fc(i, k) * HL(z, fo(i) + k, b) for k in range(fl(i)))
def Gh(z: Nat, i: Nat, b: Nat) -> Real:
    return sum(fc(i, k) * Gl(z, fo(i) + k, b) for k in range(fl(i)))
@table(nF, nA)
def HhT(i: Nat, b: Nat) -> Real:
    return Hh(2, nF + i, b)
@table(nF, nA)
def GhT(i: Nat, b: Nat) -> Real:
    return Gh(2, nF + i, b) if nB <= b else 0
@table(nF, nA)
def ShT(i: Nat, b: Nat) -> Real:
    return sum(fc(i, k) * St(fo(i) + k, b) for k in range(fl(i)))
@table(nF, 2 * nF)
def FS(i: Nat, j: Nat) -> Real:
    return sum(fc(j, k) * ShT(i, fo(j) + k) for k in range(fl(j)))
def FH(z: Nat, i: Nat, j: Nat) -> Real:
    return sum(fc(j, k) * Hh(z, i, fo(j) + k) for k in range(fl(j)))
def FG(z: Nat, i: Nat, j: Nat) -> Real:
    return sum(fc(j, k) * Gh(z, i, fo(j) + k) for k in range(fl(j)))
@table(nF, 2 * nF)
def FHT(i: Nat, j: Nat) -> Real:
    return sum(fc(j, k) * HhT(i, fo(j) + k) for k in range(fl(j)))
def FGT(i: Nat, j: Nat) -> Real:
    return sum(fc(nF + j, k) * (GhT(i, fo(nF + j) + k) if nB <= fo(nF + j) + k else Gh(2, nF + i, fo(nF + j) + k)) for k in range(fl(nF + j)))
def gi(c: Nat, i: Nat) -> Nat:
    return nO + (30 * c + i)
def GA(g: Nat, i: Nat) -> Real:
    return (1 if i == nO + g else 0) - FS(nO + g, nF + i)
@table(nF, nF)
def RF(i: Nat, q: Nat) -> Real:
    return FHT(i, q) - sum(WW(i, p) * FS(p, q) for p in range(nF))
def RES(i: Nat, j: Nat) -> Real:
    return FGT(i, j) - sum(WW(i, p) * FHT(j, p) for p in range(nF)) - sum(WW(j, q) * RF(i, q) for q in range(nF))
@table(nF, nF)
def MM(i: Nat, j: Nat) -> Real:
    return 2 * WW(i, j) - FHT(i, nF + j) - sum(GA(g, i) * GA(g, j) for g in range(60)) - 1 / opar(3) * RES(i, j)
assert all(psd(30, lambda i, j: -FH(c, gi(c, i), gi(c, j)) - (gdn(gi(c, i)) if i == j else 0)) for c in range(2))
assert all(0 < gdn(gi(c, i)) and 1.2 * glam(gi(c, i)) ** 2 <= gdn(gi(c, i)) for c in range(2) for i in range(30))
assert all(show(sum(6 * (FG(c, gi(c, i), gi(c, i)) - 2 * glam(gi(c, i)) * FH(c, gi(c, i), gi(c, i)) + glam(gi(c, i)) ** 2 * FS(gi(c, i), gi(c, i))) / gdn(gi(c, i)) for i in range(30))) <= opar(c) for c in range(2))
assert th(2) == th(0) + th(1) and th(2) <= 0.999952 and sh(0) + sh(1) + opar(0) + opar(1) <= sh(2) and 0 < opar(3)

def nPd() -> Nat: ...
def Zraw(w: Nat, b: Nat, i: Nat) -> Nat: ...
def Zone(w: Nat, p: Nat, q: Nat) -> Real: ...
def Zsc(w: Nat) -> Real: ...
def Zdg(w: Nat, i: Nat) -> Real: ...
nP = nPd()
def Zint(w: Nat, k: Nat) -> Real:
    z = Zraw(w, 0, k) + 256 * (Zraw(w, 1, k) + 256 * (Zraw(w, 2, k) + 256 * (Zraw(w, 3, k) + 256 * Zraw(w, 4, k))))
    return real(z // 2) if z % 2 == 0 else -real(z // 2)
def ZZ(w: Nat, p: Nat, q: Nat, r: Nat, s: Nat) -> Real:
    i = max(p * nP + q, r * nP + s)
    j = min(p * nP + q, r * nP + s)
    return Zint(w, i * (i + 1) // 2 + j) * Zdg(w, i) * Zdg(w, j)
def ZC(p: Nat, q: Nat) -> Real:
    return Zone(0, p, q) - Zone(1, p, q)
def kd(p: Nat, q: Nat) -> Real:
    return 1 if p == q else 0
def sosV(p: Nat, q: Nat, r: Nat, s: Nat) -> Real:
    return ZZ(0, p, q, r, s) + ZZ(1, p, r, s, q) - 2 * ZZ(2, p, s, r, q) - ZZ(2, p, r, s, q) - kd(q, s) * ZC(p, r) + Zsc(0) * (kd(p, r) * kd(q, s))
@table(nP, nP)
def sosH(p: Nat, q: Nat) -> Real:
    return (-2 * sum(ZZ(0, r, p, r, q) for r in range(nP)) - 2 * sum(ZZ(0, p, r, q, r) for r in range(nP))
        + sum(ZZ(0, r, p, q, r) for r in range(nP)) + sum(ZZ(0, p, r, r, q) for r in range(nP))
        + sum(ZZ(1, p, r, q, r) for r in range(nP)) + 3 * sum(ZZ(2, p, r, q, r) for r in range(nP))
        - sum(ZZ(1, p, q, r, s) * Zone(2, r, s) for r in range(nP) for s in range(nP))
        - sum(ZZ(1, r, s, p, q) * Zone(2, r, s) for r in range(nP) for s in range(nP))
        + 5 * ZC(p, q) - (2 * sum(Zone(1, r, r) for r in range(nP)) + 10 * Zsc(0) + Zsc(1)) * kd(p, q))
sosC = (4 * sum(ZZ(0, p, q, p, q) for p in range(nP) for q in range(nP)) - 2 * sum(ZZ(0, p, q, q, p) for p in range(nP) for q in range(nP))
    + sum(ZZ(1, p, q, r, s) * (Zone(2, p, q) * Zone(2, r, s)) for p in range(nP) for q in range(nP) for r in range(nP) for s in range(nP))
    + 12 * sum(Zone(1, r, r) for r in range(nP)) + 30 * Zsc(0) + 6 * Zsc(1))
def zblk(i: Nat) -> Nat: ...
def zplc(i: Nat) -> Nat: ...
def zsiz(b: Nat) -> Nat: ...
def zinv(b: Nat, k: Nat) -> Nat: ...
def ZI(w: Nat, i: Nat, j: Nat) -> Real:
    return ZZ(w, i // nP, i % nP, j // nP, j % nP)
assert all(all(psd(zsiz(b), lambda k, l: ZI(w, zinv(b, k), zinv(b, l))) for b in range(4)) and all(zblk(i) < 4 and zplc(i) < zsiz(zblk(i)) and zinv(zblk(i), zplc(i)) == i for i in range(nP * nP)) and all(zblk(i) == zblk(j) or ZI(w, i, j) == 0 for i in range(nP * nP) for j in range(nP * nP)) for w in range(3))
assert all(psd(nP, lambda p, q: Zone(w, p, q)) and 0 <= Zsc(w) and all(Zone(w, p, q) == Zone(w, q, p) for p in range(nP) for q in range(nP)) for w in range(2))

def pl(P: Nat) -> Nat: ...
def fx(p: Nat) -> Nat: ...
def fy(p: Nat) -> Nat: ...
def bn(b: Nat, w: Nat) -> Nat: ...
def gp(b: Nat, k: Nat) -> Nat: ...
def gq(b: Nat, k: Nat) -> Nat: ...
def gw(b: Nat, k: Nat) -> Nat: ...
def gmu(b: Nat, k: Nat, w: Nat) -> Real: ...
def l1(b: Nat, i: Nat) -> Nat: ...
def l2(b: Nat, i: Nat) -> Nat: ...
def lix(b: Nat, c: Nat, d: Nat) -> Nat: ...
def r1(b: Nat, i: Nat) -> Nat: ...
def r2(b: Nat, i: Nat) -> Nat: ...
def rix(b: Nat, c: Nat, q: Nat) -> Nat: ...
@table(nB, nB, 140)
def DT(a: Nat, b: Nat, h: Nat) -> Real:
    return den(a, b, h) if h < nH(a, b) else 0
@table(nB, nB, 140)
def DZ(a: Nat, b: Nat, h: Nat) -> Nat:
    return 1 if a < nB and b < nB and h < 140 and ecd(aE(a)) == ecd(aE(b)) and (aL(a) + aL(b) + oX(a, b) + oY(a, b) + hV(h)) % 2 == 1 else 0
def RV(P: Nat, Q: Nat, s: Nat, v: Nat) -> Real:
    return sqrt(pi / (pp(P) + pp(Q))) ** 3 * sum(Oc(t) * gterm(pp(P) * pp(Q) / (pp(P) + pp(Q)), Oa(t), pz(P) - pz(Q), s, v) for t in range(nW))
@table(dims(4), dims(4), 13, 25)
def RT(P: Nat, Q: Nat, s: Nat, v: Nat) -> Real:
    return RV(P, Q, s, v) if 2 * s + v <= pl(P) + pl(Q) else 0
def erin(a: Nat, b: Nat, P: Nat, Q: Nat, x: Nat, y: Nat, z: Nat) -> Real:
    L = pl(P) + pl(Q)
    def term(h: Nat, i: Nat, j: Nat, v: Nat) -> Real:
        return DT(a, b, h) * dd2(i, j) * RT(P, Q, i + j, v) if 2 * (i + j) + v <= L else DT(a, b, h) * dd2(i, j) * RV(P, Q, i + j, v)
    return sum(0 if DZ(a, b, h) == 1 else term(h, hI(h) + x, hJ(h) + y, hV(h) + z) for h in range(nH(a, b)))
@table(40)
def sgn(k: Nat) -> Real:
    return (-1) ** k
def eri(a: Nat, b: Nat, c: Nat, d: Nat) -> Real:
    return sum(0 if DZ(c, d, k) == 1 else DT(c, d, k) * sgn(oX(c, d) + oY(c, d) + hV(k))
        * erin(a, b, pid(aE(a), aE(b)), pid(aE(c), aE(d)), hI(k) + oX(c, d), hJ(k) + oY(c, d), hV(k)) for k in range(nH(c, d))) if oX(a, b) == oX(c, d) and oY(a, b) == oY(c, d) else 0
def sg(b: Nat) -> Real:
    return 1 if b < 4 else -1
def E0(w: Nat, a: Nat, b: Nat, c: Nat, d: Nat) -> Real:
    return eri(a, c, b, d) + sg(w) * eri(a, d, b, c)
def E1(w: Nat, a: Nat, b: Nat, c: Nat, q: Nat) -> Real:
    return sum(fc(q, k) * E0(w, a, b, c, fo(q) + k) for k in range(fl(q)))
def E2(w: Nat, a: Nat, b: Nat, p: Nat, q: Nat) -> Real:
    return sum(fc(p, k) * E1(w, a, b, fo(p) + k, q) for k in range(fl(p)))
def E3(w: Nat, a: Nat, s: Nat, p: Nat, q: Nat) -> Real:
    return sum(fc(s, k) * E2(w, a, fo(s) + k, p, q) for k in range(fl(s)))
def VS(p: Nat, q: Nat, r: Nat, s: Nat) -> Real:
    return sosV(p, q, r, s) + sosV(q, p, s, r)
def VY(b: Nat, k: Nat, r: Nat, s: Nat) -> Real:
    return gw(b, k) / 4 * (VS(gp(b, k), gq(b, k), r, s) + sg(b) * VS(gq(b, k), gp(b, k), r, s))
def Zf(b: Nat, k: Nat, c: Nat, l: Nat) -> Real:
    return 0 if gw(b, k) == 0 or gw(c, l) == 0 else gw(c, l) / 4 * (VY(b, k, gp(c, l), gq(c, l)) + sg(c) * VY(b, k, gq(c, l), gp(c, l)))
def gla(b: Nat, k: Nat) -> Real:
    return gmu(b, k, 0) + gmu(b, k, 1)
def pick(w: Nat, i: Nat, c: Nat, d: Nat, x: Real) -> Real:
    return x if l1(w, lix(w, c, d)) == c and l2(w, lix(w, c, d)) == d else (x if w < 4 else -x) if l1(w, lix(w, c, d)) == d and l2(w, lix(w, c, d)) == c else E0(w, l1(w, i), l2(w, i), c, d)
def pick2(w: Nat, l: Nat, c: Nat, d: Nat, x: Real) -> Real:
    return x if l1(w, lix(w, c, d)) == c and l2(w, lix(w, c, d)) == d else (x if w < 4 else -x) if l1(w, lix(w, c, d)) == d and l2(w, lix(w, c, d)) == c else E2(w, c, d, gp(w, l), gq(w, l))
def rok(w: Nat, c: Nat, q: Nat) -> Nat:
    return 1 if r1(w, rix(w, c, q)) == c and r2(w, rix(w, c, q)) == q else 0
def EI(w: Nat, i: Nat, j: Nat) -> Real:
    return E0(w, l1(w, i), l2(w, i), l1(w, j), l2(w, j))
def T0f(w: Nat, i: Nat, j: Nat) -> Real:
    return EI(w, i, j) if j <= i else EI(w, bn(w, 1) - 1 - i, bn(w, 1) - j)
@table(bn(0, 1) // 2 + 1, bn(0, 1) + 1)
def T0x0(i: Nat, j: Nat) -> Real:
    return T0f(0, i, j)
@table(bn(1, 1) // 2 + 1, bn(1, 1) + 1)
def T0x1(i: Nat, j: Nat) -> Real:
    return T0f(1, i, j)
@table(bn(2, 1) // 2 + 1, bn(2, 1) + 1)
def T0x2(i: Nat, j: Nat) -> Real:
    return T0f(2, i, j)
@table(bn(3, 1) // 2 + 1, bn(3, 1) + 1)
def T0x3(i: Nat, j: Nat) -> Real:
    return T0f(3, i, j)
@table(bn(4, 1) // 2 + 1, bn(4, 1) + 1)
def T0x4(i: Nat, j: Nat) -> Real:
    return T0f(4, i, j)
@table(bn(5, 1) // 2 + 1, bn(5, 1) + 1)
def T0x5(i: Nat, j: Nat) -> Real:
    return T0f(5, i, j)
@table(bn(6, 1) // 2 + 1, bn(6, 1) + 1)
def T0x6(i: Nat, j: Nat) -> Real:
    return T0f(6, i, j)
@table(bn(7, 1) // 2 + 1, bn(7, 1) + 1)
def T0x7(i: Nat, j: Nat) -> Real:
    return T0f(7, i, j)
def T0(w: Nat, i: Nat, j: Nat) -> Real:
    return T0x0(i, j) if w == 0 else T0x1(i, j) if w == 1 else T0x2(i, j) if w == 2 else T0x3(i, j) if w == 3 else T0x4(i, j) if w == 4 else T0x5(i, j) if w == 5 else T0x6(i, j) if w == 6 else T0x7(i, j) if w == 7 else T0f(w, i, j)
def TL(w: Nat, i: Nat, j: Nat) -> Real:
    return T0(w, i, j) if i <= bn(w, 1) // 2 or bn(w, 1) <= i else T0(w, bn(w, 1) - 1 - i, bn(w, 1) - j)
def L0(w: Nat, i: Nat, c: Nat, d: Nat) -> Real:
    return pick(w, i, c, d, TL(w, max(i, lix(w, c, d)), min(i, lix(w, c, d))))
def T1f(w: Nat, i: Nat, j: Nat) -> Real:
    return sum(fc(r2(w, j), k) * L0(w, i, r1(w, j), fo(r2(w, j)) + k) for k in range(fl(r2(w, j))))
@table(bn(0, 1), bn(0, 2))
def T1x0(i: Nat, j: Nat) -> Real:
    return T1f(0, i, j)
@table(bn(1, 1), bn(1, 2))
def T1x1(i: Nat, j: Nat) -> Real:
    return T1f(1, i, j)
@table(bn(2, 1), bn(2, 2))
def T1x2(i: Nat, j: Nat) -> Real:
    return T1f(2, i, j)
@table(bn(3, 1), bn(3, 2))
def T1x3(i: Nat, j: Nat) -> Real:
    return T1f(3, i, j)
@table(bn(4, 1), bn(4, 2))
def T1x4(i: Nat, j: Nat) -> Real:
    return T1f(4, i, j)
@table(bn(5, 1), bn(5, 2))
def T1x5(i: Nat, j: Nat) -> Real:
    return T1f(5, i, j)
@table(bn(6, 1), bn(6, 2))
def T1x6(i: Nat, j: Nat) -> Real:
    return T1f(6, i, j)
@table(bn(7, 1), bn(7, 2))
def T1x7(i: Nat, j: Nat) -> Real:
    return T1f(7, i, j)
def T1(w: Nat, i: Nat, j: Nat) -> Real:
    return T1x0(i, j) if w == 0 else T1x1(i, j) if w == 1 else T1x2(i, j) if w == 2 else T1x3(i, j) if w == 3 else T1x4(i, j) if w == 4 else T1x5(i, j) if w == 5 else T1x6(i, j) if w == 6 else T1x7(i, j) if w == 7 else T1f(w, i, j)
def T2f(w: Nat, i: Nat, j: Nat) -> Real:
    return sum(fc(gp(w, i), k) * (T1(w, j, rix(w, fo(gp(w, i)) + k, gq(w, i))) if rok(w, fo(gp(w, i)) + k, gq(w, i)) == 1 else E1(w, l1(w, j), l2(w, j), fo(gp(w, i)) + k, gq(w, i))) for k in range(fl(gp(w, i))))
@table(bn(0, 0), bn(0, 1))
def T2x0(i: Nat, j: Nat) -> Real:
    return T2f(0, i, j)
@table(bn(1, 0), bn(1, 1))
def T2x1(i: Nat, j: Nat) -> Real:
    return T2f(1, i, j)
@table(bn(2, 0), bn(2, 1))
def T2x2(i: Nat, j: Nat) -> Real:
    return T2f(2, i, j)
@table(bn(3, 0), bn(3, 1))
def T2x3(i: Nat, j: Nat) -> Real:
    return T2f(3, i, j)
@table(bn(4, 0), bn(4, 1))
def T2x4(i: Nat, j: Nat) -> Real:
    return T2f(4, i, j)
@table(bn(5, 0), bn(5, 1))
def T2x5(i: Nat, j: Nat) -> Real:
    return T2f(5, i, j)
@table(bn(6, 0), bn(6, 1))
def T2x6(i: Nat, j: Nat) -> Real:
    return T2f(6, i, j)
@table(bn(7, 0), bn(7, 1))
def T2x7(i: Nat, j: Nat) -> Real:
    return T2f(7, i, j)
def T2(w: Nat, i: Nat, j: Nat) -> Real:
    return T2x0(i, j) if w == 0 else T2x1(i, j) if w == 1 else T2x2(i, j) if w == 2 else T2x3(i, j) if w == 3 else T2x4(i, j) if w == 4 else T2x5(i, j) if w == 5 else T2x6(i, j) if w == 6 else T2x7(i, j) if w == 7 else T2f(w, i, j)
def T3f(w: Nat, i: Nat, j: Nat) -> Real:
    return sum(fc(r2(w, j), k) * pick2(w, i, r1(w, j), fo(r2(w, j)) + k, T2(w, i, lix(w, r1(w, j), fo(r2(w, j)) + k))) for k in range(fl(r2(w, j))))
@table(bn(0, 0), bn(0, 2))
def T3x0(i: Nat, j: Nat) -> Real:
    return T3f(0, i, j)
@table(bn(1, 0), bn(1, 2))
def T3x1(i: Nat, j: Nat) -> Real:
    return T3f(1, i, j)
@table(bn(2, 0), bn(2, 2))
def T3x2(i: Nat, j: Nat) -> Real:
    return T3f(2, i, j)
@table(bn(3, 0), bn(3, 2))
def T3x3(i: Nat, j: Nat) -> Real:
    return T3f(3, i, j)
@table(bn(4, 0), bn(4, 2))
def T3x4(i: Nat, j: Nat) -> Real:
    return T3f(4, i, j)
@table(bn(5, 0), bn(5, 2))
def T3x5(i: Nat, j: Nat) -> Real:
    return T3f(5, i, j)
@table(bn(6, 0), bn(6, 2))
def T3x6(i: Nat, j: Nat) -> Real:
    return T3f(6, i, j)
@table(bn(7, 0), bn(7, 2))
def T3x7(i: Nat, j: Nat) -> Real:
    return T3f(7, i, j)
def T3(w: Nat, i: Nat, j: Nat) -> Real:
    return T3x0(i, j) if w == 0 else T3x1(i, j) if w == 1 else T3x2(i, j) if w == 2 else T3x3(i, j) if w == 3 else T3x4(i, j) if w == 4 else T3x5(i, j) if w == 5 else T3x6(i, j) if w == 6 else T3x7(i, j) if w == 7 else T3f(w, i, j)
def Omf(w: Nat, i: Nat, j: Nat) -> Real:
    return 2 * sum(fc(gp(w, j), k) * (T3(w, i, rix(w, fo(gp(w, j)) + k, gq(w, j))) if rok(w, fo(gp(w, j)) + k, gq(w, j)) == 1 else E3(w, fo(gp(w, j)) + k, gq(w, j), gp(w, i), gq(w, i))) for k in range(fl(gp(w, j))))
@table(bn(0, 0), bn(0, 0))
def Omx0(i: Nat, j: Nat) -> Real:
    return Omf(0, i, j)
@table(bn(1, 0), bn(1, 0))
def Omx1(i: Nat, j: Nat) -> Real:
    return Omf(1, i, j)
@table(bn(2, 0), bn(2, 0))
def Omx2(i: Nat, j: Nat) -> Real:
    return Omf(2, i, j)
@table(bn(3, 0), bn(3, 0))
def Omx3(i: Nat, j: Nat) -> Real:
    return Omf(3, i, j)
@table(bn(4, 0), bn(4, 0))
def Omx4(i: Nat, j: Nat) -> Real:
    return Omf(4, i, j)
@table(bn(5, 0), bn(5, 0))
def Omx5(i: Nat, j: Nat) -> Real:
    return Omf(5, i, j)
@table(bn(6, 0), bn(6, 0))
def Omx6(i: Nat, j: Nat) -> Real:
    return Omf(6, i, j)
@table(bn(7, 0), bn(7, 0))
def Omx7(i: Nat, j: Nat) -> Real:
    return Omf(7, i, j)
def Om(w: Nat, i: Nat, j: Nat) -> Real:
    return Omx0(i, j) if w == 0 else Omx1(i, j) if w == 1 else Omx2(i, j) if w == 2 else Omx3(i, j) if w == 3 else Omx4(i, j) if w == 4 else Omx5(i, j) if w == 5 else Omx6(i, j) if w == 6 else Omx7(i, j) if w == 7 else Omf(w, i, j)
def Ztf(w: Nat, i: Nat, j: Nat) -> Real:
    return Zf(w, i, w, j)
@table(bn(0, 0), bn(0, 0))
def Ztx0(i: Nat, j: Nat) -> Real:
    return Ztf(0, i, j)
@table(bn(1, 0), bn(1, 0))
def Ztx1(i: Nat, j: Nat) -> Real:
    return Ztf(1, i, j)
@table(bn(2, 0), bn(2, 0))
def Ztx2(i: Nat, j: Nat) -> Real:
    return Ztf(2, i, j)
@table(bn(3, 0), bn(3, 0))
def Ztx3(i: Nat, j: Nat) -> Real:
    return Ztf(3, i, j)
@table(bn(4, 0), bn(4, 0))
def Ztx4(i: Nat, j: Nat) -> Real:
    return Ztf(4, i, j)
@table(bn(5, 0), bn(5, 0))
def Ztx5(i: Nat, j: Nat) -> Real:
    return Ztf(5, i, j)
@table(bn(6, 0), bn(6, 0))
def Ztx6(i: Nat, j: Nat) -> Real:
    return Ztf(6, i, j)
@table(bn(7, 0), bn(7, 0))
def Ztx7(i: Nat, j: Nat) -> Real:
    return Ztf(7, i, j)
def Zt(w: Nat, i: Nat, j: Nat) -> Real:
    return Ztx0(i, j) if w == 0 else Ztx1(i, j) if w == 1 else Ztx2(i, j) if w == 2 else Ztx3(i, j) if w == 3 else Ztx4(i, j) if w == 4 else Ztx5(i, j) if w == 5 else Ztx6(i, j) if w == 6 else Ztx7(i, j) if w == 7 else Ztf(w, i, j)
def ZOf(w: Nat, i: Nat, j: Nat) -> Real:
    return (0 if gw(w, j) == 0 else sum(Zt(w, j, l) * Om(w, i, l) for l in range(bn(w, 0)))) - gla(w, j) * Om(w, i, j)
@table(bn(0, 0), bn(0, 0))
def ZOx0(i: Nat, j: Nat) -> Real:
    return ZOf(0, i, j)
@table(bn(1, 0), bn(1, 0))
def ZOx1(i: Nat, j: Nat) -> Real:
    return ZOf(1, i, j)
@table(bn(2, 0), bn(2, 0))
def ZOx2(i: Nat, j: Nat) -> Real:
    return ZOf(2, i, j)
@table(bn(3, 0), bn(3, 0))
def ZOx3(i: Nat, j: Nat) -> Real:
    return ZOf(3, i, j)
@table(bn(4, 0), bn(4, 0))
def ZOx4(i: Nat, j: Nat) -> Real:
    return ZOf(4, i, j)
@table(bn(5, 0), bn(5, 0))
def ZOx5(i: Nat, j: Nat) -> Real:
    return ZOf(5, i, j)
@table(bn(6, 0), bn(6, 0))
def ZOx6(i: Nat, j: Nat) -> Real:
    return ZOf(6, i, j)
@table(bn(7, 0), bn(7, 0))
def ZOx7(i: Nat, j: Nat) -> Real:
    return ZOf(7, i, j)
def ZO(w: Nat, i: Nat, j: Nat) -> Real:
    return ZOx0(i, j) if w == 0 else ZOx1(i, j) if w == 1 else ZOx2(i, j) if w == 2 else ZOx3(i, j) if w == 3 else ZOx4(i, j) if w == 4 else ZOx5(i, j) if w == 5 else ZOx6(i, j) if w == 6 else ZOx7(i, j) if w == 7 else ZOf(w, i, j)
def XX(w: Nat, i: Nat, j: Nat) -> Real:
    return sum(Om(w, i, k) * ZO(w, j, k) for k in range(bn(w, 0)))
def XH(w: Nat, i: Nat, j: Nat) -> Real:
    return 0 if i < j else 2 * XX(w, i, j) if j < i else XX(w, i, j)
def cnt2(b: Nat, k: Nat, p: Nat, q: Nat) -> Nat:
    return (gw(b, k) if gp(b, k) == p and gq(b, k) == q else 0) + (gw(b, k) if gq(b, k) == p and gp(b, k) == q else 0)
def ca(p: Nat, q: Nat) -> Real:
    return sum(real(cnt2(b, k, p, q)) for b in range(8) for k in range(bn(b, 0)))
def cb(p: Nat, q: Nat) -> Real:
    return sum(real(cnt2(b, k, p, q)) * sg(b) for b in range(8) for k in range(bn(b, 0)))
assert all(DZ(a, b, h) != 1 or DT(a, b, h) == 0 for a in range(nB) for b in range(nB) for h in range(140))
assert all(aX(fo(p) + k) == fx(p) and aY(fo(p) + k) == fy(p) for p in range(nO) for k in range(fl(p)))
assert all(gp(b, k) < nO and gq(b, k) < nO and (gw(b, k) == 0 or (gp(b, k) < nP and gq(b, k) < nP)) and 0 <= gmu(b, k, 0) and 0 <= gmu(b, k, 1)
    and (fx(gp(b, k)) + fx(gq(b, k))) % 2 == b % 2 and (fy(gp(b, k)) + fy(gq(b, k))) % 2 == b // 2 % 2 for b in range(8) for k in range(bn(b, 0)))
assert all((ca(p, q) == 4 and cb(p, q) == 0) or (p == q and ca(p, q) + cb(p, q) == 4) for p in range(nP) for q in range(nP))
assert all(b == c or Zf(b, k, c, l) == 0 for b in range(8) for k in range(bn(b, 0)) for c in range(8) for l in range(bn(c, 0)))
assert all(psd(bn(4 * u + v, 0), lambda i, j: Om(4 * u + v, i, j) - XH(4 * u + v, i, j) - (0.00000000000001 if i == j else 0)) for u in range(2) for v in range(4))
assert all(Zt(w, k, l) == Zt(w, l, k) for w in range(8) for k in range(bn(w, 0)) for l in range(bn(w, 0)))

@table(nF)
def teps(p: Nat) -> Real:
    return sum((3 - sg(b)) * ((gmu(b, k, 0) if gp(b, k) == p else 0) + (gmu(b, k, 1) if gq(b, k) == p else 0)) for b in range(8) for k in range(bn(b, 0)))
def Kn(r: Real) -> Real:
    return sum(Kc(t) * exp(-Ka(t) * r ** 2) for t in range(nK))
lowE = 8 / 7.929 - ((qs(0) ** 2 + qs(1) ** 2) / 2 + 3) * Kn(0) - qs(0) * qs(1) * Kn(7.929) - 0.015013 - 6 * (sh(2) + opar(3)) - sosC
assert nP <= nO
assert all(FS(p, p) <= 1 for p in range(nO))
assert psd(2 * nP, lambda i, j: kd(i, j) - kd(i % 2, j % 2) * FS(i // 2, j // 2))
assert psd(nF, lambda i, j: MM(i, j) - (sosH(i, j) if i < nP and j < nP else 0) - (teps(i) if i == j else 0))

def uK() -> Nat: ...
def uA(a: Nat, i: Nat, j: Nat) -> Real: ...
def uc(a: Nat) -> Real: ...
@table(6)
def us(i: Nat) -> Real:
    return -5.286 if i % 3 == 2 else 2.643
@table(36, 6)
def uP(p: Nat, i: Nat) -> Nat:
    return qm_perm(6, 3, p, i)
uRep = 8 / 7.929
def uinv(u: Real, d: Real) -> Real:
    r = abs(d)
    return erf(r / sqrt(u)) / r if 1 / 1099511627776 < r * r * r else qm_avg_inv(u, d ** 2)
def uel(E: Real, a: Nat, b: Nat, p: Nat) -> Real:
    @table(6, 6)
    def C0(i: Nat, j: Nat) -> Real:
        return uA(a, i, j) + uA(b, uP(p, i), uP(p, j))
    @table(6, 6)
    def C1(i: Nat, j: Nat) -> Real:
        return qm_eliminate(0, i, j, C0(i, j), C0(i, 0), C0(0, j), C0(0, 0))
    @table(6, 6)
    def C2(i: Nat, j: Nat) -> Real:
        return qm_eliminate(1, i, j, C1(i, j), C1(i, 1), C1(1, j), C1(1, 1))
    @table(6, 6)
    def C3(i: Nat, j: Nat) -> Real:
        return qm_eliminate(2, i, j, C2(i, j), C2(i, 2), C2(2, j), C2(2, 2))
    @table(6, 6)
    def C4(i: Nat, j: Nat) -> Real:
        return qm_eliminate(3, i, j, C3(i, j), C3(i, 3), C3(3, j), C3(3, 3))
    @table(6, 6)
    def C5(i: Nat, j: Nat) -> Real:
        return qm_eliminate(4, i, j, C4(i, j), C4(i, 4), C4(4, j), C4(4, 4))
    @table(6, 6)
    def C6(i: Nat, j: Nat) -> Real:
        return qm_eliminate(5, i, j, C5(i, j), C5(i, 5), C5(5, j), C5(5, 5))
    @table(6)
    def y(j: Nat) -> Real:
        return sum(uA(a, j, l) * us(l) + uA(b, uP(p, j), uP(p, l)) * us(uP(p, l)) for l in range(6))
    @table(6)
    def m(i: Nat) -> Real:
        return sum(C6(i, j) * y(j) for j in range(6))
    @table(6)
    def g(i: Nat) -> Real:
        return sum(uA(a, i, j) * (m(j) - us(j)) for j in range(6))
    return exp(sum((us(i) - us(uP(p, i))) * g(i) for i in range(6))) * sqrt(pi ** 6 / (C0(0, 0) * C1(1, 1) * C2(2, 2) * C3(3, 3) * C4(4, 4) * C5(5, 5))) ** 3 * (
        sum(3 * sum(uA(a, i, j) * sum(C6(j, l) * uA(b, uP(p, i), uP(p, l)) for l in range(6)) for j in range(6)) - 2 * g(i) ** 2 for i in range(6))
        + (sum(sum(uinv(C6(i, i) - C6(i, j) - C6(j, i) + C6(j, j), m(i) - m(j)) for j in range(i)) - (2 * uinv(C6(i, i), m(i) - us(2)) + 4 * uinv(C6(i, i), m(i) - us(0))) for i in range(6)) + uRep) - E)
def uM(E: Real, a: Nat, b: Nat) -> Real:
    return sum(qm_perm_sign(6, 3, p) * uel(E, a, b, p) for p in range(36))
def uQ(E: Real) -> Real:
    return sum(uc(a) * (2 * sum(uM(E, a, b) * uc(b) for b in range(a)) + uM(E, a, a) * uc(a)) for a in range(uK()))
assert all(all(uA(a, i, j) == uA(a, j, i) for i in range(6) for j in range(6)) and psd(6, lambda i, j: uA(a, i, j) - (0.000001 if i == j else 0)) for a in range(uK()))

assert -17.622536 <= show(lowE)
assert show(uQ(-17.566045)) < 0
```

The certificate's arrays, by value or by size: exd: 133; ecd: 133; aed: 3858; axd: 3858; ayd: 3858; aLd: 3858; amd: 3858; mpw: 3858 × 32 × 3; mcd: 3858 × 32; mcw: 3858 × 32; hI: 285; hJ: 285; hV: 285; hcnt = [1, 2, 5, 8, 14, 20, 30, 40, 55, 70, 91, 112, 140, 168, 204, 240, 285]; hidx: 9 × 9 × 17; pid: 133 × 133; pe1: 8911; pe2: 8911; dims = [132, 1929, 545, 441, 253]; fo: 1002; fld: 1002; fc: 1002 × 289; elim: 133; wl: 6 × 8911; opar = [0.0079, 0.0079, 0.18, 0.025]; glam: 501; gdn: 501; WW: 501 × 501; pl: 8911; fx: 1002; fy: 1002; Vad: 32; Vc: 2 × 32; Kad = [0.000688963303200789, 0.005290094018288237, 0.010520942678510972]; Kcd = [0.058078276934206904, 0.044778342764773826, 0.02126508868152566]; Lad: 90; Lc: 90; Oad: 31; Oc: 31; qs = [3.97, 2.01]; sig = [0.13, 0.034]; bwd = [0.00293, 0.0033]; Zh = [6.470967741935484, 5.278947368421052]; th = [0.6199702399999865, 0.3799817599999926, 0.9999519999999791]; meshd: 33002; meshw: 3952; rdim = [32, 3, 90, 31, 33000, 3950, 2600]; bn: 8 × 3; gp: 8 × 1841; gq: 8 × 1841; gw: 8 × 1841; gmu: 8 × 1841 × 2; l1: 8 × 5522; l2: 8 × 5522; r1: 8 × 8422; r2: 8 × 8422; lix: 8 × 545 × 545; rix: 8 × 545 × 441; nPd = 71; uK = 390; uA: 390 × 6 × 6; uc: 390; Zraw: 3 × 5 × 12708361; Zdg: 3 × 5041; Zone: 3 × 71 × 71; Zsc = [0.054629065096378326, 9.602561582276372e-06]; zblk: 5041; zplc: 5041; zsiz = [1741, 1260, 1260, 780]; zinv: 4 × 1741; meshc: 2602.

The calls to `show` printed:

```text
[0.003926785766876579592857742 +/- 2.43e-28]
[0.002485476825829776912312896 +/- 4.22e-28]
[-17.62253432128438183885730 +/- 1.22e-24]
[-0.05065966181621669968448366 +/- 2.75e-28]
```

## Proof

Comments that start with `-->` or `/->` are Lean's own output: what is new in the first goal and its hypotheses before the next tactic, apart from very long entries. In them, … is a subterm that hasn't changed since that goal or hypothesis was last shown.

```lean
-- Left out here: 1439 repetitive declarations (Config, unit, unitOf, …, Facts).
section
noncomputable section
open QM Numerics Finset Real
lemma QM.Rapid.mul {f g : Space → ℝ} (a : Rapid f) (b : Rapid g) : Rapid fun x => f x * g x := by fun_prop
def zp (z : ℝ) : Space := !₂[0,0,z]
@[simp] lemma zp0 (z) : zp z 0 = 0 := rfl
@[simp] lemma zp1 (z) : zp z 1 = 0 := rfl
@[simp] lemma zp2 (z) : zp z 2 = z := rfl
lemma zp_sub (a b) : zp a - zp b = zp (a-b) := by ext k; fin_cases k <;> simp
lemma nsq (x : Space) : ‖x‖^2 = x 0^2+x 1^2+x 2^2 := by
  simp [EuclideanSpace.norm_sq_eq, Fin.sum_univ_three]
lemma ex_pos (e) : 0 < ex e := lt_max_of_lt_right (by norm_num)
lemma pp_pos (P) : 0 < pp P := add_pos (ex_pos _) (ex_pos _)
def prim (e i j k : ℕ) : Space → ℝ := gto (ex e) (zp (ez 1 e)) ![i,j,k]
def ao (a : ℕ) (x : Space) : ℝ := ∑ m ∈ range (aM a), mc a m * prim (aE a) (mpw a m 0) (mpw a m 1) (mpw a m 2) x
def fn (i : ℕ) (x : Space) : ℝ := ∑ k ∈ range (fl i), fc i k * ao (fo i + k) x
@[fun_prop] lemma prim_trial (e i j k) : Trial (prim e i j k) := trial_gto (ex_pos e)
@[fun_prop] lemma ao_trial (a) : Trial (ao a) := by unfold ao; /-> ⊢ Trial fun x => ∑ m ∈ range (aM a), mc a m * prim (aE a) (mpw a m 0) (mpw a m 1) (mpw a m 2) x -/ fun_prop
@[fun_prop] lemma fn_trial (a) : Trial (fn a) := by unfold fn; /-> ⊢ Trial fun x => ∑ k ∈ range (fl a), fc a k * ao (fo a + k) x -/ fun_prop
@[fun_prop] lemma prim_rapid (e i j k) : Rapid (prim e i j k) := (prim_trial ..).rapid
@[fun_prop] lemma ao_rapid (a) : Rapid (ao a) := (ao_trial a).rapid
@[fun_prop] lemma fn_rapid (a) : Rapid (fn a) := (fn_trial a).rapid
lemma EP_eq (z e f i j t) (hi : i ≤ elim e) (hj : j ≤ elim f) : EP z e f i j t = qm_product (ex e) (ez z e) i (ex f) (ez z f) j t := by
  have hu (e f) : eu z e f = ex f * (ez z f - ez z e) / (ex e + ex f) := by
    unfold eu; /-> ⊢ (if ecd e = ecd f then 0 else …) = ex f * (ez z f - ez z e) / (ex e + ex f) -/ split_ifs with h <;> simp [ez, *]
  induction' hn : i + j using Nat.strong_induction_on with n ih generalizing i j t
  --> n : ℕ
  --> ih : ∀ m < n, ∀ (i j t : ℕ), i ≤ elim e → j ≤ elim f → i + j = m → EP z e f i j t = qm_product (ex e) (ez z e) i (ex f) (ez z f) j t
  --> hn : i + j = n
  have I := fun i j t a b c => ih (i+j) c i j t a b rfl
  --> I : ∀ (i j t : ℕ), i ≤ elim e → j ≤ elim f → i + j < n → EP z e f i j t = qm_product (ex e) (ez z e) i (ex f) (ez z f) j t
  by_cases h1 : i+j<t
  --> h1 : i + j < t
  · rw [EP, if_pos h1, qm_product_eq_zero h1]
  --> h1 : ¬i + j < t
  rw [EP, qm_product, qm_expansion, if_neg h1, if_neg h1, if_neg (by omega)]
  by_cases h2 : i>0
  --> h2 : i > 0  ⊢ (long)
  · simp (disch := omega) only [if_pos h2, I]
    rw [(by split_ifs; exacts [(qm_product_eq_zero (by omega)).symm, rfl] : (if i+j<t+2 then 0 else qm_product (ex e) (ez z e) (i-1) (ex f) (ez z f) j (t+1)) = qm_product (ex e) (ez z e) (i-1) (ex f) (ez z f) j (t+1))]
    simp only [qm_product, hu, eh]; split_ifs <;> ring
  --> h2 : ¬i > 0  ⊢ (long)
  by_cases h3 : j>0
  --> h3 : j > 0  ⊢ (long)
  · simp (disch := omega) only [if_neg h2, if_pos h3, I]
    simp only [qm_product, hu, eh, add_comm (ex f)]; split_ifs <;> ring
  --> h3 : ¬j > 0  ⊢ (long)
  simp [h2,h3]
lemma exp_par (i j t h) (H : (i+j+t)%2=1) : qm_expansion i j t h 0 0 = 0 := by
  induction' hn : i + j using Nat.strong_induction_on with n ih generalizing i j t
  --> n : ℕ;  ih : ∀ m < n, ∀ (i j t : ℕ), (i + j + t) % 2 = 1 → i + j = m → qm_expansion i j t h 0 0 = 0
  --> hn : i + j = n
  have I := fun i j t a c => ih (i+j) c i j t a rfl
  --> I : ∀ (i j t : ℕ), (i + j + t) % 2 = 1 → i + j < n → qm_expansion i j t h 0 0 = 0
  rw [qm_expansion]; /-> ⊢ (if i + j < t then 0 else if i > 0 then (if t = 0 then 0 else h * qm_expansion (i - 1) j (t - 1) h 0 0) + 0 * qm_expansion (i - 1) j t h 0 0 + ↑(t + 1) * qm_expansion (i - 1) j (t + 1) h 0 0 else if j > 0 then (if t = 0 then 0 else h * qm_expansion i (j - 1) (t - 1) h 0 0) + 0 * qm_expansion i (j - 1) t h 0 0 + ↑(t + 1) * qm_expansion i (j - 1) (t + 1) h 0 0 else 1) = 0 -/ split_ifs <;> first | omega | simp (disch := omega) [I]
lemma prod_par {a b i j t} (H : qm_product a 0 i b 0 j t ≠ 0) : (i+j+t)%2=0 := by
  by_contra h; apply H; /-> h : ¬(i + j + t) % 2 = 0  ⊢ qm_product a 0 i b 0 j t = 0 -/ simp [qm_product, exp_par i j t _ (by omega)]
lemma prod_le {a b A B i j t} (H : qm_product a A i b B j t ≠ 0) : t ≤ i+j := by
  by_contra h; /-> h : ¬t ≤ i + j  ⊢ False -/ exact H (qm_product_eq_zero (by omega))
lemma mono_ok (F : AO.Facts) {a m} (h : m ∈ range (aM a)) : mpw a m 0 % 2 = aX a ∧ mpw a m 1 % 2 = aY a ∧ mpw a m 0 + mpw a m 1 + mpw a m 2 ≤ aL a ∧ aL a ≤ elim (aE a) ∧ aL a ≤ 8 := by
  rw [mem_range] at h
  --> h : m < aM a
  have := F.1 a (by by_contra k; simp [aM, k] at h) m h
  --> this : mpw a m 0 % 2 = aX a ∧ mpw a m 1 % 2 = aY a ∧ mpw a m 0 + mpw a m 1 + mpw a m 2 ≤ aL a ∧ aL a ≤ elim (aE a)
  have : aL a ≤ 8 := min_le_right _ _
  omega
lemma pid_ok (F : AO.Facts) (a b) : ex (aE a) + ex (aE b) = pp (pid (aE a) (aE b)) ∧
    productCentre (ex (aE a)) (zp (ez 1 (aE a))) (ex (aE b)) (zp (ez 1 (aE b))) = zp (pz (pid (aE a) (aE b))) := by
  have h (a) : aE a < nE := Nat.mod_lt _ (by simp [nE])
  rcases F.2.1 _ (h a) _ (h b) with h|h <;> refine ⟨by simp [pp,h,add_comm], ?_⟩ <;> ext k <;> fin_cases k <;> simp [productCentre,pz,pp,h,add_comm]
lemma dent_eq (F : AO.Facts) (a b t u v) : dent a b t u v = ∑ m ∈ range (aM a), ∑ k ∈ range (aM b), mc a m * mc b k *
    (qm_product (ex (aE a)) 0 (mpw a m 0) (ex (aE b)) 0 (mpw b k 0) t * qm_product (ex (aE a)) 0 (mpw a m 1) (ex (aE b)) 0 (mpw b k 1) u *
    qm_product (ex (aE a)) (ez 1 (aE a)) (mpw a m 2) (ex (aE b)) (ez 1 (aE b)) (mpw b k 2) v) := by
  simp only [dent, mul_sum]
  --> ⊢ (∑ x ∈ range (aM a), ∑ i ∈ range (aM b), mc a x * if mpw a x 0 + mpw b i 0 < t ∨ mpw a x 1 + mpw b i 1 < u ∨ mpw a x 2 + mpw b i 2 < v then 0 else mc b i * (EP 0 (aE a) (aE b) (mpw a x 0) (mpw b i 0) t * EP 0 (aE a) (aE b) (mpw a x 1) (mpw b i 1) u * EP 1 (aE a) (aE b) (mpw a x 2) (mpw b i 2) v)) = …
  refine sum_congr rfl fun m hm => sum_congr rfl fun k hk => ?_
  --> m : ℕ;  hm : m ∈ range (aM a);  k : ℕ;  hk : k ∈ range (aM b)
  --> ⊢ (mc a m * if mpw a m 0 + mpw b k 0 < t ∨ mpw a m 1 + mpw b k 1 < u ∨ mpw a m 2 + mpw b k 2 < v then 0 else mc b k * (EP 0 (aE a) (aE b) (mpw a m 0) (mpw b k 0) t * EP 0 (aE a) (aE b) (mpw a m 1) (mpw b k 1) u * EP 1 (aE a) (aE b) (mpw a m 2) (mpw b k 2) v)) = …
  have := mono_ok F hm; have := mono_ok F hk
  --> this✝ : mpw a m 0 % 2 = aX a ∧ mpw a m 1 % 2 = aY a ∧ mpw a m 0 + mpw a m 1 + mpw a m 2 ≤ aL a ∧ aL a ≤ elim (aE a) ∧ aL a ≤ 8
  --> this : mpw b k 0 % 2 = aX b ∧ mpw b k 1 % 2 = aY b ∧ mpw b k 0 + mpw b k 1 + mpw b k 2 ≤ aL b ∧ aL b ≤ elim (aE b) ∧ aL b ≤ 8
  split_ifs with h
  --> h : mpw a m 0 + mpw b k 0 < t ∨ mpw a m 1 + mpw b k 1 < u ∨ mpw a m 2 + mpw b k 2 < v
  --> ⊢ mc a m * 0 = …
  · rcases h with h|h|h <;> simp [qm_product_eq_zero h]
  --> h : ¬(mpw a m 0 + mpw b k 0 < t ∨ mpw a m 1 + mpw b k 1 < u ∨ mpw a m 2 + mpw b k 2 < v)
  --> ⊢ mc a m * (mc b k * …) = …
  · simp (disch := omega) only [EP_eq]; simp [ez, mul_assoc]
lemma hsum (F : AO.Facts) (f : ℕ → ℕ → ℕ → ℝ) (A B C L x y : ℕ) (hL : L < 17)
    (H : ∀ t u v, f t u v ≠ 0 → t<A ∧ u<B ∧ v<C ∧ t%2=x ∧ u%2=y ∧ t+u+v ≤ L+x+y) :
    ∑ t ∈ range A, ∑ u ∈ range B, ∑ v ∈ range C, f t u v = ∑ h ∈ range (hcnt L), f (2*hI h+x) (2*hJ h+y) (hV h) := by
  simp only [← sum_product']
  --> ⊢ ∑ x ∈ range A ×ˢ range B ×ˢ range C, f x.1 x.2.1 x.2.2 = …
  symm
  --> ⊢ … = ∑ x ∈ range A ×ˢ range B ×ˢ range C, f x.1 x.2.1 x.2.2
  refine sum_bij_ne_zero (fun h _ _ => (2*hI h+x,2*hJ h+y,hV h)) ?_ ?_ ?_ (by simp)
  --> ⊢ ∀ a ∈ range (hcnt L), f (2 * hI a + x) (2 * hJ a + y) (hV a) ≠ 0 → (2 * hI a + x, 2 * hJ a + y, hV a) ∈ range A ×ˢ range B ×ˢ range C
  · intro h _ k; have := H _ _ _ k; simp only [mem_product,mem_range]; /-> h : ℕ;  h₁✝ : h ∈ range (hcnt L);  k : f (2 * hI h + x) (2 * hJ h + y) (hV h) ≠ 0;  this : 2 * hI h + x < A ∧ 2 * hJ h + y < B ∧ hV h < C ∧ (2 * hI h + x) % 2 = x ∧ (2 * hJ h + y) % 2 = y ∧ 2 * hI h + x + (2 * hJ h + y) + hV h ≤ L + x + y  ⊢ 2 * hI h + x < A ∧ 2 * hJ h + y < B ∧ hV h < C -/ tauto
  --> ⊢ ∀ a₁ ∈ range (hcnt L), f (2 * hI a₁ + x) (2 * hJ a₁ + y) (hV a₁) ≠ 0 → ∀ a₂ ∈ range (hcnt L), f (2 * hI a₂ + x) (2 * hJ a₂ + y) (hV a₂) ≠ 0 → (2 * hI a₁ + x, 2 * hJ a₁ + y, hV a₁) = (2 * hI a₂ + x, 2 * hJ a₂ + y, hV a₂) → a₁ = a₂
  · intro a ha _ b hb _ e
    --> a : ℕ;  ha : a ∈ range (hcnt L);  h₁₂✝ : f (2 * hI a + x) (2 * hJ a + y) (hV a) ≠ 0;  b : ℕ
    --> hb : b ∈ range (hcnt L);  h₂₂✝ : f (2 * hI b + x) (2 * hJ b + y) (hV b) ≠ 0
    --> e : (2 * hI a + x, 2 * hJ a + y, hV a) = (2 * hI b + x, 2 * hJ b + y, hV b)  ⊢ a = b
    simp at e ha hb
    --> e : hI a = hI b ∧ hJ a = hJ b ∧ hV a = hV b;  ha : a < hcnt L;  hb : b < hcnt L
    rw [← F.2.2.1 L hL a ha, e.1,e.2.1,e.2.2, F.2.2.1 L hL b hb]
  --> ⊢ ∀ b ∈ range A ×ˢ range B ×ˢ range C, f b.1 b.2.1 b.2.2 ≠ 0 → ∃ a, ∃ (_ : a ∈ range (hcnt L)) (_ : f (2 * hI a + x) (2 * hJ a + y) (hV a) ≠ 0), (2 * hI a + x, 2 * hJ a + y, hV a) = b
  · rintro ⟨t,u,v⟩ _ k
    --> t u v : ℕ;  a✝ : (t, u, v) ∈ range A ×ˢ range B ×ˢ range C
    --> k : f (t, u, v).1 (t, u, v).2.1 (t, u, v).2.2 ≠ 0
    --> ⊢ ∃ a, ∃ (_ : a ∈ range (hcnt L)) (_ : …), (2 * hI a + x, 2 * hJ a + y, hV a) = (t, u, v)
    have := H t u v k
    --> this : t < A ∧ u < B ∧ v < C ∧ t % 2 = x ∧ u % 2 = y ∧ t + u + v ≤ L + x + y
    have G := F.2.2.2.1 L hL (t/2) (by omega) (u/2) (by omega) v (by omega)
    --> G : L < 2 * (t / 2) + 2 * (u / 2) + v ∨ hidx (t / 2) (u / 2) v < hcnt L ∧ hI (hidx (t / 2) (u / 2) v) = t / 2 ∧ hJ (hidx (t / 2) (u / 2) v) = u / 2 ∧ hV (hidx (t / 2) (u / 2) v) = v
    obtain ⟨a,b,c⟩ : 2*hI (hidx (t/2) (u/2) v)+x=t ∧ 2*hJ (hidx (t/2) (u/2) v)+y=u ∧ hV (hidx (t/2) (u/2) v)=v := by omega
    exact ⟨hidx (t/2) (u/2) v, mem_range.2 (by omega), by rwa [a,b,c], by simp [a,b,c]⟩
def hg (a b h : ℕ) (x : Space) : ℝ := hermiteGauss (pp (pid (aE a) (aE b))) ![2*hI h+oX a b,2*hJ h+oY a b,hV h] (zp (pz (pid (aE a) (aE b))) - x)
@[fun_prop] lemma hg_rapid (a b h) : Rapid (hg a b h) := by
  have := pp_pos (pid (aE a) (aE b)); unfold hg; /-> this : 0 < pp (pid (aE a) (aE b))  ⊢ Rapid fun x => hermiteGauss (pp (pid (aE a) (aE b))) ![2 * hI h + oX a b, 2 * hJ h + oY a b, hV h] (zp (pz (pid (aE a) (aE b))) - x) -/ exact Trial.rapid (by fun_prop (disch := assumption))
lemma par3 {i j t x y : ℕ} (a : i%2=x) (b : j%2=y) (c : (i+j+t)%2=0) : t%2=(x+y)%2 := by omega
lemma ao_mul (F : AO.Facts) (a b x) : ao a x * ao b x = ∑ h ∈ range (nH a b), den a b h * hg a b h x := by
  simp only [ao, sum_mul_sum]
  --> ⊢ ∑ i ∈ range (aM a), ∑ j ∈ range (aM b), mc a i * prim (aE a) (mpw a i 0) (mpw a i 1) (mpw a i 2) x * (mc b j * prim (aE b) (mpw b j 0) (mpw b j 1) (mpw b j 2) x) = …
  simp only [den, dent_eq F, sum_mul]
  --> ⊢ … = ∑ x_1 ∈ range (nH a b), ∑ x_2 ∈ range (aM a), ∑ i ∈ range (aM b), mc a x_2 * mc b i * (qm_product (ex (aE a)) 0 (mpw a x_2 0) (ex (aE b)) 0 (mpw b i 0) (2 * hI x_1 + oX a b) * qm_product (ex (aE a)) 0 (mpw a x_2 1) (ex (aE b)) 0 (mpw b i 1) (2 * hJ x_1 + oY a b) * qm_product (ex (aE a)) (ez 1 (aE a)) (mpw a x_2 2) (ex (aE b)) (ez 1 (aE b)) (mpw b i 2) (hV x_1)) * hg a b x_1 x
  rw [← sum_comm_cycle (u := range (nH a b))]
  --> ⊢ … = ∑ x_1 ∈ range (aM a), ∑ y ∈ range (aM b), ∑ z ∈ range (nH a b), mc a x_1 * mc b y * (qm_product (ex (aE a)) 0 (mpw a x_1 0) (ex (aE b)) 0 (mpw b y 0) (2 * hI z + oX a b) * qm_product (ex (aE a)) 0 (mpw a x_1 1) (ex (aE b)) 0 (mpw b y 1) (2 * hJ z + oY a b) * qm_product (ex (aE a)) (ez 1 (aE a)) (mpw a x_1 2) (ex (aE b)) (ez 1 (aE b)) (mpw b y 2) (hV z)) * hg a b z x
  refine sum_congr rfl fun m hm => sum_congr rfl fun k hk => ?_
  --> m : ℕ;  hm : m ∈ range (aM a);  k : ℕ;  hk : k ∈ range (aM b)  ⊢ (long)
  obtain ⟨A1,-,A3⟩ := (mono_ok F hm).2.2; obtain ⟨B1,-,B3⟩ := (mono_ok F hk).2.2
  --> A1 : mpw a m 0 + mpw a m 1 + mpw a m 2 ≤ aL a;  A3 : aL a ≤ 8
  --> B1 : mpw b k 0 + mpw b k 1 + mpw b k 2 ≤ aL b;  B3 : aL b ≤ 8  ⊢ (long)
  rw [mul_mul_mul_comm, prim, prim, gto_mul (add_pos (ex_pos _) (ex_pos _)), (pid_ok F a b).1, (pid_ok F a b).2]
  simp only [hermiteSum, mul_sum, zp0, zp1, zp2, Matrix.cons_val]
  rw [hsum F _ _ _ _ (aL a+aL b-oX a b-oY a b) (oX a b) (oY a b) (by omega)]
  · exact sum_congr rfl fun h _ => by unfold hg; /-> h : ℕ;  x✝ : h ∈ range (nH a b)  ⊢ (long) -/ ring
  · intro t u v h
    --> t u v : ℕ
    --> h : mc a m * mc b k * (qm_product (ex (aE a)) 0 (mpw a m 0) (ex (aE b)) 0 (mpw b k 0) t * (qm_product (ex (aE a)) 0 (mpw a m 1) (ex (aE b)) 0 (mpw b k 1) u * (qm_product (ex (aE a)) (ez 1 (aE a)) (mpw a m 2) (ex (aE b)) (ez 1 (aE b)) (mpw b k 2) v * hermiteGauss (pp (pid (aE a) (aE b))) ![t, u, v] (zp (pz (pid (aE a) (aE b))) - x)))) ≠ 0
    --> ⊢ t < mpw a m 0 + mpw b k 0 + 1 ∧ u < mpw a m 1 + mpw b k 1 + 1 ∧ v < mpw a m 2 + mpw b k 2 + 1 ∧ t % 2 = oX a b ∧ u % 2 = oY a b ∧ t + u + v ≤ aL a + aL b - oX a b - oY a b + oX a b + oY a b
    simp only [mul_ne_zero_iff] at h
    --> h : (mc a m ≠ 0 ∧ mc b k ≠ 0) ∧ … ≠ 0 ∧ … ≠ 0 ∧ … ≠ 0 ∧ … ≠ 0
    obtain ⟨_,p,q,r,_⟩ := h
    --> left✝ : mc a m ≠ 0 ∧ mc b k ≠ 0
    --> p : qm_product (ex (aE a)) 0 (mpw a m 0) (ex (aE b)) 0 (mpw b k 0) t ≠ 0
    --> q : qm_product (ex (aE a)) 0 (mpw a m 1) (ex (aE b)) 0 (mpw b k 1) u ≠ 0
    --> r : qm_product (ex (aE a)) (ez 1 (aE a)) (mpw a m 2) (ex (aE b)) (ez 1 (aE b)) (mpw b k 2) v ≠ 0
    --> right✝ : hermiteGauss (pp (pid (aE a) (aE b))) ![t, u, v] (zp (pz (pid (aE a) (aE b))) - x) ≠ 0
    have := prod_le p; have := prod_le q; have := prod_le r
    --> this✝¹ : t ≤ mpw a m 0 + mpw b k 0;  this✝ : u ≤ mpw a m 1 + mpw b k 1
    --> this : v ≤ mpw a m 2 + mpw b k 2
    exact ⟨by omega, by omega, by omega, par3 (mono_ok F hm).1 (mono_ok F hk).1 (prod_par p), par3 (mono_ok F hm).2.1 (mono_ok F hk).2.1 (prod_par q), by omega⟩
lemma gd_succ (n q x) : qm_gauss_derivative (n+1) q x = -2*q*(x*qm_gauss_derivative n q x+n*qm_gauss_derivative (n-1) q x) := by
  rw [qm_gauss_derivative]
  rcases n with _|n
  · rw [qm_gauss_derivative.eq_1 0]; simp
  · simp
lemma gd0 (q x) : qm_gauss_derivative 0 q x = 1 := by rw [qm_gauss_derivative]; simp
lemma gdr_eq (q x k n b) (h : n = 0 ∨ b = qm_gauss_derivative (n-1) q x) : gdr k n (-2*q) x (qm_gauss_derivative n q x) b = qm_gauss_derivative (n+k) q x := by
  induction k generalizing n b with
  --> ⊢ gdr 0 n (-2 * q) x (qm_gauss_derivative n q x) b = qm_gauss_derivative (n + 0) q x
  | zero => rw [gdr]; /-> ⊢ (if 0 = 0 then qm_gauss_derivative n q x else gdr (0 - 1) (n + 1) (-2 * q) x (-2 * q * (x * qm_gauss_derivative n q x + ↑n * b)) (qm_gauss_derivative n q x)) = qm_gauss_derivative (n + 0) q x -/ simp
  | succ k ih =>
    --> ih : ∀ (n : ℕ) (b : ℝ), n = 0 ∨ b = qm_gauss_derivative (n - 1) q x → gdr k n (-2 * q) x (qm_gauss_derivative n q x) b = qm_gauss_derivative (n + k) q x
    --> ⊢ gdr (k + 1) n (-2 * q) x (qm_gauss_derivative n q x) b = qm_gauss_derivative (n + (k + 1)) q x
    rw [gdr, if_neg (by omega), show n+(k+1) = n+1+k by omega, ← ih (n+1) _ (.inr rfl), gd_succ]
    --> ⊢ gdr (k + 1 - 1) (n + 1) (-2 * q) x (-2 * q * (x * qm_gauss_derivative n q x + ↑n * b)) (qm_gauss_derivative n q x) = gdr k (n + 1) (-2 * q) x (-2 * q * (x * qm_gauss_derivative n q x + ↑n * qm_gauss_derivative (n - 1) q x)) (qm_gauss_derivative (n + 1 - 1) q x)
    rcases h with h|h <;> simp [h]
lemma gd_even (q i) : qm_gauss_derivative (2*i) q 0 = dd i * q^i ∧ qm_gauss_derivative (2*i+1) q 0 = 0 := by
  induction i with
  --> ⊢ qm_gauss_derivative (2 * 0) q 0 = dd 0 * q ^ 0 ∧ qm_gauss_derivative (2 * 0 + 1) q 0 = 0
  | zero => rw [dd]; /-> ⊢ qm_gauss_derivative (2 * 0) q 0 = (if 0 = 0 then 1 else -2 * ↑(2 * 0 - 1) * dd (0 - 1)) * q ^ 0 ∧ … -/ simp [gd0, gd_succ 0]
  | succ i ih =>
    --> ih : qm_gauss_derivative (2 * i) q 0 = dd i * q ^ i ∧ qm_gauss_derivative (2 * i + 1) q 0 = 0
    --> ⊢ qm_gauss_derivative (2 * (i + 1)) q 0 = dd (i + 1) * q ^ (i + 1) ∧ qm_gauss_derivative (2 * (i + 1) + 1) q 0 = 0
    rw [dd, mul_add, gd_succ (2*i+2*1), gd_succ (2*i+1)]; simp [ih]; /-> ⊢ 2 * q * ((2 * ↑i + 1) * (dd i * q ^ i)) = 2 * (2 * ↑i + 1) * dd i * q ^ (i + 1) -/ ring
lemma hg_even (p q x : ℝ) (i j v) : √(π/(p+q))^3 * hermiteGauss (p*q/(p+q)) ![2*i,2*j,v] (zp x) = dd2 i j * gterm p q x (i+j) v := by
  have := gdr_eq (p*q/(p+q)) x v 0 0 (.inl rfl)
  --> this : gdr v 0 (-2 * (p * q / (p + q))) x (qm_gauss_derivative 0 (p * q / (p + q)) x) 0 = qm_gauss_derivative (0 + v) (p * q / (p + q)) x
  rw [gd0, zero_add] at this
  --> this : gdr v 0 (-2 * (p * q / (p + q))) x 1 0 = qm_gauss_derivative v (p * q / (p + q)) x
  have s (y : ℝ) : √y^3 = y*√y := by
    rcases le_total 0 y with h|h
    --> h : 0 ≤ y
    · rw [pow_succ, sq_sqrt h]
    --> h : y ≤ 0
    · simp [sqrt_eq_zero_of_nonpos h]
  simp only [gterm, mul_one_div, this, s, hermiteGauss, Fin.prod_univ_three, nsq, zp0, zp1, zp2, Matrix.cons_val, gd_even, dd2, pow_add]
  --> ⊢ π / (p + q) * √(π / (p + q)) * (dd i * (p * q / (p + q)) ^ i * (dd j * (p * q / (p + q)) ^ j) * qm_gauss_derivative v (p * q / (p + q)) x * rexp (-(p * q / (p + q)) * (0 ^ 2 + 0 ^ 2 + x ^ 2))) = dd i * dd j * (π / (p + q) * √(π / (p + q)) * ((p * q / (p + q)) ^ i * (p * q / (p + q)) ^ j) * qm_gauss_derivative v (p * q / (p + q)) x * rexp (-(p * q / (p + q)) * x ^ 2))
  simp; /-> ⊢ π / (p + q) * √(π / (p + q)) * (… * rexp (-(p * q / (p + q) * x ^ 2))) = dd i * dd j * (… * rexp (-(p * q / (p + q) * x ^ 2))) -/ ring
lemma hg_odd (q x : ℝ) (l : Fin 3 → ℕ) (h : l 0 % 2 = 1 ∨ l 1 % 2 = 1) : hermiteGauss q l (zp x) = 0 := by
  have (n) (h : n%2=1) : qm_gauss_derivative n q 0 = 0 := by rw [show n = 2*(n/2)+1 by omega, (gd_even _ _).2]
  rcases h with h|h <;> simp [hermiteGauss, Fin.prod_univ_three, this _ h]
lemma ao_ovl (F : AO.Facts) (a b) : ∫ x, ao a x * ao b x = dent a b 0 0 0 * √(π/(ex (aE a)+ex (aE b)))^3 := by
  unfold ao
  --> ⊢ ∫ (x : Space), (∑ m ∈ range (aM a), mc a m * prim (aE a) (mpw a m 0) (mpw a m 1) (mpw a m 2) x) * ∑ m ∈ range (aM b), mc b m * prim (aE b) (mpw b m 0) (mpw b m 1) (mpw b m 2) x = …
  rw [integral_sum_mul_sum _ _ _ _ (by intros; fun_prop), dent_eq F]
  simp only [sum_mul]
  refine sum_congr rfl fun m hm => sum_congr rfl fun k hk => ?_
  --> m : ℕ;  hm : m ∈ range (aM a);  k : ℕ;  hk : k ∈ range (aM b)
  --> ⊢ (mc a m * ∫ (x : Space), … * prim (aE b) (mpw b k 0) (mpw b k 1) (mpw b k 2) x) * mc b k = mc a m * mc b k * (qm_product (ex (aE a)) 0 (mpw a m 0) (ex (aE b)) 0 (mpw b k 0) 0 * qm_product (ex (aE a)) 0 (mpw a m 1) (ex (aE b)) 0 (mpw b k 1) 0 * qm_product (ex (aE a)) (ez 1 (aE a)) (mpw a m 2) (ex (aE b)) (ez 1 (aE b)) (mpw b k 2) 0) * √(π / (ex (aE a) + ex (aE b))) ^ 3
  rw [prim, prim, gto_overlap (add_pos (ex_pos _) (ex_pos _))]
  --> ⊢ (mc a m * ∏ k_1, qm_overlap (ex (aE a)) ((zp (ez 1 (aE a))).ofLp k_1) (![mpw a m 0, mpw a m 1, mpw a m 2] k_1) (ex (aE b)) ((zp (ez 1 (aE b))).ofLp k_1) (![mpw b k 0, mpw b k 1, mpw b k 2] k_1)) * mc b k = …
  simp only [Fin.prod_univ_three, qm_overlap, zp0, zp1, zp2, Matrix.cons_val]; /-> ⊢ mc a m * (… * √(π / (ex (aE a) + ex (aE b))) * (… * √(π / (ex (aE a) + ex (aE b)))) * (… * √(π / (ex (aE a) + ex (aE b))))) * mc b k = mc a m * mc b k * (qm_product (ex (aE a)) 0 (mpw a m 0) (ex (aE b)) 0 (mpw b k 0) 0 * qm_product (ex (aE a)) 0 (mpw a m 1) (ex (aE b)) 0 (mpw b k 1) 0 * qm_product (ex (aE a)) (ez 1 (aE a)) (mpw a m 2) (ex (aE b)) (ez 1 (aE b)) (mpw b k 2) 0) * √(π / (ex (aE a) + ex (aE b))) ^ 3 -/ ring
lemma cube (f : ℕ → ℕ → ℕ → ℝ) (c : ℝ) (a b d : ℕ) (h : a<11 ∧ b<11 ∧ d<11) :
    c * f a b d = ∑ p ∈ range 11 ×ˢ range 11 ×ˢ range 11, (if a=p.1 ∧ b=p.2.1 ∧ d=p.2.2 then c else 0) * f p.1 p.2.1 p.2.2 := by
  rw [sum_eq_single_of_mem (a,b,d) (by simpa only [mem_product,mem_range] using h)]
  --> ⊢ c * f a b d = (if a = (a, b, d).1 ∧ b = (a, b, d).2.1 ∧ d = (a, b, d).2.2 then c else 0) * f (a, b, d).1 (a, b, d).2.1 (a, b, d).2.2
  · simp
  --> ⊢ ∀ b_1 ∈ range 11 ×ˢ range 11 ×ˢ range 11, b_1 ≠ (a, b, d) → (if a = b_1.1 ∧ b = b_1.2.1 ∧ d = b_1.2.2 then c else 0) * f b_1.1 b_1.2.1 b_1.2.2 = 0
  · intro p _ h; /-> p : ℕ × ℕ × ℕ;  a✝ : p ∈ range 11 ×ˢ range 11 ×ˢ range 11;  h : p ≠ (a, b, d)  ⊢ (if a = p.1 ∧ b = p.2.1 ∧ d = p.2.2 then c else 0) * f p.1 p.2.1 p.2.2 = 0 -/ rw [if_neg (by grind), zero_mul]
lemma ao_lap (F : AO.Facts) {a} (ha : a < nA) (x) : ao (a+nA) x = ∑ m ∈ range (aM a), mc a m * lap (prim (aE a) (mpw a m 0) (mpw a m 1) (mpw a m 2)) x := by
  obtain ⟨e,H⟩ := F.2.2.2.2.1 a ha
  --> e : aE (a + nA) = aE a
  --> H : ∀ i < 11, ∀ j < 11, ∀ v < 11, (∑ m ∈ range (aM a), ∑ k ∈ range 3, ∑ w ∈ range 3, if lapp a m k w 0 = i ∧ lapp a m k w 1 = j ∧ lapp a m k w 2 = v then lapc a m k w else 0) = ∑ m ∈ range (aM (a + nA)), if mpw (a + nA) m 0 = i ∧ mpw (a + nA) m 1 = j ∧ mpw (a + nA) m 2 = v then mc (a + nA) m else 0
  trans ∑ m ∈ range (aM a), ∑ k ∈ range 3, ∑ w ∈ range 3, lapc a m k w * prim (aE a) (lapp a m k w 0) (lapp a m k w 1) (lapp a m k w 2) x
  --> ⊢ ao (a + nA) x = ∑ m ∈ range (aM a), ∑ k ∈ range 3, ∑ w ∈ range 3, lapc a m k w * prim (aE a) (lapp a m k w 0) (lapp a m k w 1) (lapp a m k w 2) x
  · have C := cube fun i j k => prim (aE a) i j k x
    --> C : ∀ (c : ℝ) (a_1 b d : ℕ), a_1 < 11 ∧ b < 11 ∧ d < 11 → c * prim (aE a) a_1 b d x = ∑ p ∈ range 11 ×ˢ range 11 ×ˢ range 11, (if a_1 = p.1 ∧ b = p.2.1 ∧ d = p.2.2 then c else 0) * prim (aE a) p.1 p.2.1 p.2.2 x
    rw [ao, e, sum_congr rfl fun m hm => C _ _ _ _ (by have := mono_ok F hm; omega), sum_comm]
    --> ⊢ ∑ y ∈ range 11 ×ˢ range 11 ×ˢ range 11, ∑ x_1 ∈ range (aM (a + nA)), (if mpw (a + nA) x_1 0 = y.1 ∧ mpw (a + nA) x_1 1 = y.2.1 ∧ mpw (a + nA) x_1 2 = y.2.2 then mc (a + nA) x_1 else 0) * prim (aE a) y.1 y.2.1 y.2.2 x = …
    symm
    --> ⊢ … = ∑ y ∈ range 11 ×ˢ range 11 ×ˢ range 11, ∑ x_1 ∈ range (aM (a + nA)), (if mpw (a + nA) x_1 0 = y.1 ∧ mpw (a + nA) x_1 1 = y.2.1 ∧ mpw (a + nA) x_1 2 = y.2.2 then mc (a + nA) x_1 else 0) * prim (aE a) y.1 y.2.1 y.2.2 x
    rw [sum_congr rfl fun m hm => sum_congr rfl fun k _ => sum_congr rfl fun w hw => C _ _ _ _ (by have := mono_ok F hm; rw [mem_range] at hw; unfold lapp; /-> m : ℕ;  hm : m ∈ range (aM a);  k : ℕ;  x✝ : k ∈ range 3;  w : ℕ;  hw : w < 3;  this : mpw a m 0 % 2 = aX a ∧ mpw a m 1 % 2 = aY a ∧ mpw a m 0 + mpw a m 1 + mpw a m 2 ≤ aL a ∧ aL a ≤ elim (aE a) ∧ aL a ≤ 8  ⊢ (if 0 = k then mpw a m 0 + 2 * w - 2 else mpw a m 0) < 11 ∧ (if 1 = k then mpw a m 1 + 2 * w - 2 else mpw a m 1) < 11 ∧ (if 2 = k then mpw a m 2 + 2 * w - 2 else mpw a m 2) < 11 -/ split_ifs <;> omega)]
    --> ⊢ ∑ m ∈ range (aM a), ∑ k ∈ range 3, ∑ w ∈ range 3, ∑ p ∈ range 11 ×ˢ range 11 ×ˢ range 11, (if lapp a m k w 0 = p.1 ∧ lapp a m k w 1 = p.2.1 ∧ lapp a m k w 2 = p.2.2 then lapc a m k w else 0) * prim (aE a) p.1 p.2.1 p.2.2 x = …
    rw [sum_congr rfl fun m _ => sum_comm_cycle, sum_comm]
    --> ⊢ ∑ y ∈ range 11 ×ˢ range 11 ×ˢ range 11, ∑ x_1 ∈ range (aM a), ∑ x_2 ∈ range 3, ∑ y_1 ∈ range 3, (if lapp a x_1 x_2 y_1 0 = y.1 ∧ lapp a x_1 x_2 y_1 1 = y.2.1 ∧ lapp a x_1 x_2 y_1 2 = y.2.2 then lapc a x_1 x_2 y_1 else 0) * prim (aE a) y.1 y.2.1 y.2.2 x = …
    refine sum_congr rfl fun p hp => ?_
    --> p : ℕ × ℕ × ℕ;  hp : p ∈ range 11 ×ˢ range 11 ×ˢ range 11
    --> ⊢ ∑ x_1 ∈ range (aM a), ∑ x_2 ∈ range 3, ∑ y ∈ range 3, (if lapp a x_1 x_2 y 0 = p.1 ∧ lapp a x_1 x_2 y 1 = p.2.1 ∧ lapp a x_1 x_2 y 2 = p.2.2 then lapc a x_1 x_2 y else 0) * prim (aE a) p.1 p.2.1 p.2.2 x = ∑ x_1 ∈ range (aM (a + nA)), (if mpw (a + nA) x_1 0 = p.1 ∧ mpw (a + nA) x_1 1 = p.2.1 ∧ mpw (a + nA) x_1 2 = p.2.2 then mc (a + nA) x_1 else 0) * prim (aE a) p.1 p.2.1 p.2.2 x
    simp only [mem_product,mem_range] at hp
    --> hp : p.1 < 11 ∧ p.2.1 < 11 ∧ p.2.2 < 11
    simp only [← sum_mul, H _ hp.1 _ hp.2.1 _ hp.2.2]
  --> ⊢ ∑ m ∈ range (aM a), ∑ k ∈ range 3, ∑ w ∈ range 3, lapc a m k w * prim (aE a) (lapp a m k w 0) (lapp a m k w 1) (lapp a m k w 2) x = …
  · refine sum_congr rfl fun m _ => ?_
    --> m : ℕ;  x✝ : m ∈ range (aM a)
    --> ⊢ ∑ k ∈ range 3, ∑ w ∈ range 3, lapc a m k w * prim (aE a) (lapp a m k w 0) (lapp a m k w 1) (lapp a m k w 2) x = mc a m * lap (prim (aE a) (mpw a m 0) (mpw a m 1) (mpw a m 2)) x
    simp only [prim, lap_gto]
    simp [sum_range_succ, Fin.sum_univ_three, lapc, lapp, gto, Fin.prod_univ_three]; ring
lemma fn_kin (F : AO.Facts) (i) {f : Space → ℝ} (hf : Trial f) : form₁ (fun _ => 0) (fn i) f = -(∑ k ∈ range (fl i), fc i k * ∫ x, ao (fo i+k+nA) x * f x)/2 := by
  unfold fn
  --> ⊢ form₁ (fun x => 0) (fun x => ∑ k ∈ range (fl i), fc i k * ao (fo i + k) x) f = …
  rw [form₁_sum (by fun_prop) _ _ (by intros; fun_prop) hf, ← sum_neg_distrib, sum_div]
  --> ⊢ ∑ i_1 ∈ range (fl i), fc i i_1 * form₁ (fun x => 0) (ao (fo i + i_1)) f = ∑ i_1 ∈ range (fl i), -(fc i i_1 * ∫ (x : Space), ao (fo i + i_1 + nA) x * f x) / 2
  refine sum_congr rfl fun k hk => ?_
  --> k : ℕ;  hk : k ∈ range (fl i)
  --> ⊢ fc i k * form₁ (fun x => 0) (ao (fo i + k)) f = -(fc i k * ∫ (x : Space), ao (fo i + k + nA) x * f x) / 2
  have : fo i+k<nA := by rw [mem_range, fl] at hk; /-> hk : k < if fo i + fld i ≤ nA then fld i else 0 -/ split_ifs at hk <;> omega
  have L (e i j k) : Trial (lap (prim e i j k)) := trial_lap_gto (ex_pos e)
  have D (e i j k l) : Trial (pd (unit l) (prim e i j k)) := trial_pd_gto (ex_pos e) l
  have G (e i j k) : form₁ (fun _ => 0) (prim e i j k) f = -(∫ x, lap (prim e i j k) x * f x)/2 := by
    rw [form₁_eq (by fun_prop) (by fun_prop) hf]
    --> ⊢ ∑ k_1, (∫ (x : Space), pd (unit k_1) (prim e i j k) x * pd (unit k_1) f x) / 2 + ∫ (x : Space), 0 * (prim e i j k x * f x) = …
    simp only [lap, sum_mul]
    --> ⊢ … = (-∫ (x : Space), ∑ i_1, pd (unit i_1) (pd (unit i_1) (prim e i j k)) x * f x) / 2
    rw [integral_finsetSum _ (fun l _ => by have := D e i j k l; generalize pd (unit l) (prim e i j k) = g at this; /-> l : Fin 3;  x✝ : l ∈ univ;  g : Space → ℝ;  this : Trial g  ⊢ Integrable (fun x => pd (unit l) g x * f x) volume -/ fun_prop)]
    --> ⊢ … = (-∑ i_1, ∫ (a : Space), pd (unit i_1) (pd (unit i_1) (prim e i j k)) a * f a) / 2
    simp [by_parts (D _ _ _ _ _).tempered hf, ← sum_div]
  --> G : ∀ (e i j k : ℕ), form₁ (fun x => 0) (prim e i j k) f = (-∫ (x : Space), lap (prim e i j k) x * f x) / 2
  simp only [ao_lap F this, sum_mul, mul_assoc]
  --> ⊢ … = -(fc i k * ∫ (x : Space), ∑ x_1 ∈ range (aM (fo i + k)), mc (fo i + k) x_1 * (lap (prim (aE (fo i + k)) (mpw (fo i + k) x_1 0) (mpw (fo i + k) x_1 1) (mpw (fo i + k) x_1 2)) x * f x)) / 2
  unfold ao
  --> ⊢ fc i k * form₁ (fun x => 0) (fun x => ∑ m ∈ range (aM (fo i + k)), mc (fo i + k) m * prim (aE (fo i + k)) (mpw (fo i + k) m 0) (mpw (fo i + k) m 1) (mpw (fo i + k) m 2) x) f = …
  rw [form₁_sum (by fun_prop) _ _ (by intros; fun_prop) hf, integral_finsetSum _ (fun m _ => ((L _ _ _ _).rapid.mul hf.rapid).integrable.const_mul _)]
  --> ⊢ fc i k * ∑ i_1 ∈ range (aM (fo i + k)), mc (fo i + k) i_1 * form₁ (fun x => 0) (prim (aE (fo i + k)) (mpw (fo i + k) i_1 0) (mpw (fo i + k) i_1 1) (mpw (fo i + k) i_1 2)) f = -(fc i k * ∑ i_1 ∈ range (aM (fo i + k)), ∫ (a : Space), mc (fo i + k) i_1 * (lap (prim (aE (fo i + k)) (mpw (fo i + k) i_1 0) (mpw (fo i + k) i_1 1) (mpw (fo i + k) i_1 2)) a * f a)) / 2
  simp only [G, integral_const_mul, mul_sum, ← sum_neg_distrib, sum_div]
  --> ⊢ ∑ i_1 ∈ range (aM (fo i + k)), fc i k * (mc (fo i + k) i_1 * ((-∫ (x : Space), lap … x * f x) / 2)) = ∑ i_1 ∈ range (aM (fo i + k)), -(fc i k * (mc (fo i + k) i_1 * ∫ (a : Space), … * f a)) / 2
  exact sum_congr rfl fun _ _ => by ring
end
end

-- Module Rad
def Rad.Facts : Prop :=
  (∀ «i» : ℕ, «i» < Numerics.«nC» → ((-(0.000000001 : ℝ)) ≤ ((Numerics.«PL» (Numerics.«mesh3» «i») (Numerics.«mesh3» («i» + (1 : ℕ))) (0 : ℕ)) + (∑ «k» ∈ Finset.range (10 : ℕ), (min (0 : ℝ) (Numerics.«PL» (Numerics.«mesh3» «i») (Numerics.«mesh3» («i» + (1 : ℕ))) («k» + (1 : … (the rest restates the numerics in Lean)
section
noncomputable section
open QM Numerics Finset Real
def GS (n : ℕ) (c a : ℕ → ℝ) (r : ℝ) : ℝ := ∑ t ∈ range n, c t * exp (-a t * r^2)
lemma Va_pos (t) : 0 < Va t := lt_max_of_lt_right (by norm_num)
lemma Ka_nn (t) : 0 ≤ Ka t := abs_nonneg _
lemma La_nn (t) : 0 ≤ La t := abs_nonneg _
lemma Oa_nn (t) : 0 ≤ Oa t := abs_nonneg _
lemma bw_nn (t) : 0 ≤ bw t := abs_nonneg _
lemma gauss_le {a : ℝ} (h : 0 ≤ a) (r : ℝ) : exp (-a*r^2) ≤ 1 := exp_le_one_iff.2 (by nlinarith [sq_nonneg r])
lemma slow_gauss {a : ℝ} (h : 0 ≤ a) : Slow fun r : ℝ => exp (-a*r^2) :=
  .of_bounded (by fun_prop) 1 fun r => by rw [abs_exp]; /-> ⊢ rexp (-a * r ^ 2) ≤ 1 -/ exact gauss_le h r
lemma slow_GS {n c a} (h : ∀ t, 0 ≤ a t) : Slow (GS n c a) := Slow.sum _ fun t _ => (slow_gauss (h t)).const_mul _
def Vr (c : ℕ) (r : ℝ) := GS nV (Vc c) Va r
def Kr (r : ℝ) := GS nK Kc Ka r
def Wr (r : ℝ) := GS nW Oc Oa r
@[fun_prop] lemma slow_Vr (c) : Slow (Vr c) := slow_GS fun t => (Va_pos t).le
@[fun_prop] lemma slow_Kr : Slow Kr := slow_GS Ka_nn
@[fun_prop] lemma slow_Wr : Slow Wr := slow_GS Oa_nn
lemma minB {r₀ a : ℝ} (c : ℝ) (h : 0 ≤ a) : Minorant r₀ 10 (fun x => c*exp (-a*x^2)) (bg c a) := by
  unfold bg; by_cases e : a = 0
  --> e : a = 0
  --> ⊢ Minorant r₀ 10 (fun x => c * rexp (-a * x ^ 2)) fun r R k => if a = 0 then if k = 0 then c else 0 else qm_below_gaussian c a 10 r R k
  · intro r R x _ _ _ _ _; simp only [e, if_true, ite_mul, zero_mul, sum_ite_eq']; /-> r R x : ℝ;  a✝⁴ : 0 ≤ r₀;  a✝³ : r₀ ≤ r;  a✝² : 0 < x;  a✝¹ : r ≤ x;  a✝ : r < R → x ≤ R  ⊢ (if 0 ∈ range (10 + 1) then c * (if r < R then (x ^ 2 - r ^ 2) / (R ^ 2 - r ^ 2) else 0) ^ 0 else 0) ≤ c * rexp (-0 * x ^ 2) -/ simp
  --> e : ¬a = 0
  --> ⊢ Minorant r₀ 10 (fun x => c * rexp (-a * x ^ 2)) fun r R k => if a = 0 then if k = 0 then c else 0 else qm_below_gaussian c a 10 r R k
  · simpa only [if_neg e] using minorant_gaussian c h
lemma minGS {r₀ n} (c a : ℕ → ℝ) (h : ∀ t, 0 ≤ a t) : Minorant r₀ 10 (GS n c a) fun r R k => ∑ t ∈ range n, bg (c t) (a t) r R k :=
  .sum fun t _ => minB _ (h t)
lemma mle {f P B} (h : Minorant (mesh 0) 10 f P) (c : ∀ i < nM, B ≤ P (mesh i) (mesh (i+1)) 0 + ∑ k ∈ range 10, min 0 (P (mesh i) (mesh (i+1)) (k+1))) {r} (hr : 0 < r) : B ≤ f r :=
  h.le c (by simp [nM]) (by simp [mesh]) hr (by simp [mesh, hr.le]) (by simp [mesh])
lemma mle2 {f P B} (h : Minorant (mesh2 0) 10 f P) (c : ∀ i < nN, B ≤ P (mesh2 i) (mesh2 (i+1)) 0 + ∑ k ∈ range 10, min 0 (P (mesh2 i) (mesh2 (i+1)) (k+1))) {r} (hr : 0 < r) : B ≤ f r :=
  h.le c (by simp [nN]) (by simp [mesh2]) hr (by simp [mesh2, hr.le]) (by simp [mesh2])
lemma mle3 {f P B} (h : Minorant (mesh3 0) 10 f P) (c : ∀ i < nC, B ≤ P (mesh3 i) (mesh3 (i+1)) 0 + ∑ k ∈ range 10, min 0 (P (mesh3 i) (mesh3 (i+1)) (k+1))) {r} (hr : 0 < r) : B ≤ f r :=
  h.le c (by simp [nC]) (by simp [mesh3]) hr (by simp [mesh3, hr.le]) (by simp [mesh3])
lemma GS_neg (n c a r) : GS n (fun t => -c t) a r = -GS n c a r := by simp [GS]
lemma GS_mul (n k c a r) : GS n (fun t => k * c t) a r = k * GS n c a r := by simp [GS, mul_sum, mul_assoc]
lemma GS_add (n k c a r) : GS n c (fun t => k + a t) r = exp (-k*r^2) * GS n c a r := by
  simp only [GS, mul_sum, neg_add, add_mul, exp_add]; /-> ⊢ ∑ x ∈ range n, c x * (rexp (-k * r ^ 2) * rexp (-a x * r ^ 2)) = ∑ i ∈ range n, rexp (-k * r ^ 2) * (c i * rexp (-a i * r ^ 2)) -/ exact sum_congr rfl fun _ _ => by ring
variable (F : Rad.Facts) {r : ℝ}
include F
lemma L_le (hr : 0 < r) : GS nL Lc La r ≤ 1/r + 0.000000001 := by
  have := mle3 ((minorant_poles 0 1 (by simp)).add (minGS (fun t => -Lc t) La La_nn)) F.1 hr
  --> this : -1e-9 ≤ 0 / r ^ 2 + 1 / r + GS nL (fun t => -Lc t) La r
  simp only [GS_neg, zero_div] at this; /-> this : -1e-9 ≤ 0 + 1 / r + -GS nL Lc La r -/ linarith
lemma V_le (c) (hc : c<2) (hr : 0 < r) : Vr c r ≤ Zn c/1000000/r^2 - Zn c/r + qs c * Kr r + 0.000001 := by
  have := mle (((minorant_poles (Zn c/1000000) (-Zn c) (.inl (by unfold Zn; split_ifs <;> norm_num))).add (minGS (fun t => qs c * Kc t) Ka Ka_nn)).add (minGS (fun t => -Vc c t) Va fun t => (Va_pos t).le)) (F.2.1 c hc) hr
  --> this : -1e-6 ≤ Zn c / 1000000 / r ^ 2 + -Zn c / r + GS nK (fun t => qs c * Kc t) Ka r + GS nV (fun t => -Vc c t) Va r
  simp only [GS_neg, GS_mul, neg_div] at this; unfold Vr Kr; /-> this : -1e-6 ≤ Zn c / 1000000 / r ^ 2 + -(Zn c / r) + qs c * GS nK Kc Ka r + -GS nV (Vc c) Va r  ⊢ GS nV (Vc c) Va r ≤ Zn c / 1000000 / r ^ 2 - Zn c / r + qs c * GS nK Kc Ka r + 1e-6 -/ linarith
lemma W_pos (hr : 0 ≤ r) : 0.000001 ≤ Wr r := by
  have : IsClosed {r | 0.000001 ≤ Wr r} := isClosed_le (by fun_prop) (by unfold Wr GS; /-> ⊢ Continuous fun r => ∑ t ∈ range nW, Oc t * rexp (-Oa t * r ^ 2) -/ fun_prop)
  exact this.closure_subset_iff (s := Set.Ioi 0) |>.2 (fun r hr => mle (minGS Oc Oa Oa_nn) F.2.2.2.1 hr) (by simpa using hr)
lemma W_le (hr : 0 < r) : (Wr r)⁻¹ + Kr r ≤ 1/r + 0.001000001 := by
  have := mle2 (.sum fun t _ => ((minGS (fun u => Oc t * Lc u) (fun u => Oa t+La u) fun u => add_nonneg (Oa_nn _) (La_nn _)).add (minGS (fun u => -(Oc t * Kc u)) (fun u => Oa t+Ka u) fun u => add_nonneg (Oa_nn _) (Ka_nn _))).add (minB (Oc t*0.001) (Oa_nn t))) F.2.2.1 hr
  --> this : 1 ≤ ∑ j ∈ range nW, (GS nL (fun u => Oc j * Lc u) (fun u => Oa j + La u) r + GS nK (fun u => -(Oc j * Kc u)) (fun u => Oa j + Ka u) r + Oc j * 1e-3 * rexp (-Oa j * r ^ 2))
  simp only [GS_neg, GS_mul, GS_add] at this
  --> this : 1 ≤ ∑ x ∈ range nW, (rexp (-Oa x * r ^ 2) * (Oc x * GS nL Lc La r) + rexp (-Oa x * r ^ 2) * -(Oc x * GS nK Kc Ka r) + Oc x * 1e-3 * rexp (-Oa x * r ^ 2))
  have h : (Wr r)⁻¹ ≤ GS nL Lc La r - Kr r + 0.001 := by
    rw [inv_le_iff_one_le_mul₀' (by linarith [W_pos F hr.le]), Wr, GS, sum_mul]
    --> ⊢ 1 ≤ ∑ i ∈ range nW, Oc i * rexp (-Oa i * r ^ 2) * (GS nL Lc La r - Kr r + 1e-3)
    exact this.trans_eq (sum_congr rfl fun _ _ => by unfold Kr; /-> x✝¹ : ℕ;  x✝ : x✝¹ ∈ range nW  ⊢ rexp (-Oa x✝¹ * r ^ 2) * (Oc x✝¹ * GS nL Lc La r) + rexp (-Oa x✝¹ * r ^ 2) * -(Oc x✝¹ * GS nK Kc Ka r) + Oc x✝¹ * 1e-3 * rexp (-Oa x✝¹ * r ^ 2) = Oc x✝¹ * rexp (-Oa x✝¹ * r ^ 2) * (GS nL Lc La r - GS nK Kc Ka r + 1e-3) -/ ring)
  linarith [L_le F hr]
lemma C_le (c) (hc : c<2) (hr : 0 < r) : 0 ≤ 0.0001*(1/r^2) + (th c-0.0008)*exp (-bw c*r^2)^2*(Zh c/r-Zh c^2/50-3*bw c) + (Vr c r + (sig c + 0.000001)) := by
  have b := bw_nn c
  --> b : 0 ≤ bw c
  have := mle3 ((((minorant_poles 0.0001 0 (by norm_num)).add (minGS (fun t => (th c-0.0008)*Zh c*Lc t) (fun t => 2*bw c+La t) fun t => by linarith [La_nn t])).add (minB (a := 2*bw c) (-((th c-0.0008)*(Zh c^2/50+3*bw c))) (by linarith))).add (minGS (Vc c) Va fun t => (Va_pos t).le)) (F.2.2.2.2.1 c hc) hr
  --> this : -sig c ≤ 1e-4 / r ^ 2 + 0 / r + GS nL (fun t => (th c - 8e-4) * Zh c * Lc t) (fun t => 2 * bw c + La t) r + -((th c - 8e-4) * (Zh c ^ 2 / 50 + 3 * bw c)) * rexp (-(2 * bw c) * r ^ 2) + GS nV (Vc c) Va r
  simp only [GS_mul, GS_add] at this
  --> this : -sig c ≤ 1e-4 / r ^ 2 + 0 / r + rexp (-(2 * bw c) * r ^ 2) * ((th c - 8e-4) * Zh c * GS nL Lc La r) + … + GS nV (Vc c) Va r
  obtain ⟨h1,h2,h3,h4⟩ := F.2.2.2.2.2.1 c hc
  --> h1 : 8e-4 ≤ th c;  h2 : th c ≤ 1;  h3 : 0 < Zh c;  h4 : Zh c ≤ 10
  rw [show exp (-bw c*r^2)^2 = exp (-(2*bw c)*r^2) by rw [sq, ← exp_add]; /-> ⊢ rexp (-bw c * r ^ 2 + -bw c * r ^ 2) = rexp (-(2 * bw c) * r ^ 2) -/ ring_nf]
  --> ⊢ 0 ≤ 1e-4 * (1 / r ^ 2) + (th c - 8e-4) * rexp (-(2 * bw c) * r ^ 2) * … + (Vr c r + (sig c + 1e-6))
  have h5 := sub_nonneg.2 h1
  --> h5 : 0 ≤ th c - 8e-4
  have k := mul_le_mul_of_nonneg_left (L_le F hr) (show 0 ≤ (th c-0.0008)*Zh c*exp (-(2*bw c)*r^2) by positivity)
  --> k : (th c - 8e-4) * Zh c * rexp (-(2 * bw c) * r ^ 2) * GS nL Lc La r ≤ (th c - 8e-4) * Zh c * rexp (-(2 * bw c) * r ^ 2) * (1 / r + 1e-9)
  have k2 : (th c-0.0008)*Zh c*exp (-(2*bw c)*r^2) ≤ 1*10*1 := by
    gcongr
    --> ⊢ th c - 8e-4 ≤ 1
    · linarith
    --> ⊢ rexp (-(2 * bw c) * r ^ 2) ≤ 1
    · exact gauss_le (by linarith) _
  unfold Vr; simp only [div_eq_mul_inv] at *; /-> this : -sig c ≤ 1e-4 * (r ^ 2)⁻¹ + 0 * r⁻¹ + … + -((th c - 8e-4) * (Zh c ^ 2 * 50⁻¹ + 3 * bw c)) * rexp (-(2 * bw c) * r ^ 2) + GS nV (Vc c) Va r;  k : … ≤ … * (1 * r⁻¹ + 1e-9)  ⊢ 0 ≤ 1e-4 * (1 * (r ^ 2)⁻¹) + … * (Zh c * r⁻¹ - Zh c ^ 2 * 50⁻¹ - 3 * bw c) + (GS nV (Vc c) Va r + (sig c + 1e-6)) -/ linarith
lemma count30 (c) (hc : c<2) (A : Space) : IndexLE Test (fun f => th c * form₁ (fun _ => 0) f f + ∫ x, (Vr c ‖x-A‖ + (sig c+0.000001)) * (f x * f x)) 30 := by
  obtain ⟨h1,h2,h3,h4⟩ := F.2.2.2.2.2.1 c hc
  --> h1 : 8e-4 ≤ th c;  h2 : th c ≤ 1;  h3 : 0 < Zh c;  h4 : Zh c ≤ 10
  have b := bw_nn c
  --> b : 0 ≤ bw c
  obtain ⟨w, hw⟩ : ∃ w : Space → ℝ, w = fun x => exp (-bw c*‖x-A‖^2) := ⟨_, rfl⟩
  have n2 : ContDiff ℝ (⊤ : ℕ∞) fun x : Space => ‖x-A‖^2 := (contDiff_id.sub contDiff_const).norm_sq ℝ
  have n1 : Differentiable ℝ fun x : Space => ‖x-A‖^2 := n2.differentiable (by simp)
  have sm : ContDiff ℝ (⊤ : ℕ∞) w := hw ▸ (contDiff_const.mul n2).exp
  have df := sm.differentiable (by simp)
  --> df : Differentiable ℝ w
  have sl : Slow w := hw ▸ (slow_gauss b).comp_real (by fun_prop)
  have d1 (k) : pd (unit k) w = fun x => w x * (-bw c*(2*(x k-A k))) := by
    ext x; /-> x : Space  ⊢ pd (unit k) w x = w x * (-bw c * (2 * (x.ofLp k - A.ofLp k))) -/ rw [hw, pd_exp ((n1 x).const_mul _), pd_const_mul, pd_norm_sq]
  have d2 (k x) : pd (unit k) (pd (unit k) w) x = w x*((2*bw c*(x k-A k))^2-2*bw c) := by
    rw [d1, pd_mul (df x) (by fun_prop), d1, pd_const_mul, pd_const_mul, pd_sub (by fun_prop) (by fun_prop), pd_coord, pd_const]; simp; /-> ⊢ w x * (bw c * (2 * (x.ofLp k - A.ofLp k))) * (bw c * (2 * (x.ofLp k - A.ofLp k))) + -(w x * (bw c * 2)) = … -/ ring
  refine .of_conditions (isL2Form_form₁ (v := fun _ => 0) (by fun_prop)).test.toIsSubspace (hydrogenShells 4) (fun q f => ∫ x, (hydrogenState (Zh c) q (x-A) * w x) * f x) (fun q hq => linearOn_overlap fun f hf => ?_) ?_ fun f hf h => ?_
  --> q : ℕ × ℤ × ℕ;  hq : q ∈ hydrogenShells 4;  f : Space → ℝ;  hf : Test f
  --> ⊢ Integrable (fun x => hydrogenState (Zh c) q (x - A) * w x * f x) volume
  · exact hf.integrable_mul (((trial_hydrogenState h3 hq).tempered.continuous.comp (by fun_prop)).mul sm.continuous)
  --> ⊢ #(hydrogenShells 4) ≤ 30
  · have := sum_hydrogenShells 4 fun _ => 1
    --> this : ∑ q ∈ hydrogenShells 4, 1 = ∑ l ∈ range 4, ∑ k ∈ range (2 * l + 1), ∑ j ∈ range (4 - l), 1
    norm_num [sum_range_succ] at this; /-> this : ↑(#(hydrogenShells 4)) = 30 -/ exact_mod_cast this.le
  --> f : Space → ℝ;  hf : Test f
  --> h : ∀ a ∈ hydrogenShells 4, ∫ (x : Space), hydrogenState (Zh c) a (x - A) * w x * f x = 0
  --> ⊢ 0 ≤ th c * form₁ (fun x => 0) f f + ∫ (x : Space), (Vr c ‖x - A‖ + (sig c + 1e-6)) * (f x * f x)
  have T : Test fun x => w x * f x := ⟨sm.mul hf.smooth, hf.compact.mul_left⟩
  have H := hydrogen_shells h3 A 4 T
  --> H : (bohrLevel (Zh c) 4 * ∫ (x : Space), (w x * f x) ^ 2) - ∑ q ∈ hydrogenShells 4, (bohrLevel (Zh c) 4 - bohrLevel (Zh c) (q.2.2 + q.1)) * (∫ (x : Space), hydrogenState (Zh c) q (x - A) * (w x * f x)) ^ 2 ≤ form₁ (fun x => -Zh c / ‖x - A‖) (fun x => w x * f x) fun x => w x * f x
  rw [sum_eq_zero fun q hq => by simp only [← mul_assoc, h q hq]; simp, form₁_eq (by fun_prop) T.trial T.trial] at H
  --> H : … - 0 ≤ ∑ k, (∫ (x : Space), pd (unit k) (fun x => w x * f x) x * pd (unit k) (fun x => w x * f x) x) / 2 + ∫ (x : Space), -Zh c / ‖x - A‖ * (w x * f x * (w x * f x))
  have k1 (k) : ∫ x, pd (unit k) (fun x => w x * f x) x * pd (unit k) (fun x => w x * f x) x ≤ (∫ x, pd (unit k) f x^2) + 2*bw c*∫ x, (w x*f x)^2 := by
    simp only [← sq]
    --> ⊢ ∫ (x : Space), pd (unit k) (fun x => w x * f x) x ^ 2 ≤ …
    rw [integral_pd_mul_sq sm hf]; simp only [d2]
    --> ⊢ (∫ (x : Space), w x ^ 2 * pd (unit k) f x ^ 2) - ∫ (x : Space), w x * (w x * ((2 * bw c * (x.ofLp k - A.ofLp k)) ^ 2 - 2 * bw c)) * f x ^ 2 ≤ …
    rw [← integral_const_mul, ← integral_sub (by fun_prop) (by fun_prop), ← integral_add (by fun_prop) (by fun_prop)]
    --> ⊢ ∫ (a : Space), w a ^ 2 * pd (unit k) f a ^ 2 - w a * (w a * ((2 * bw c * (a.ofLp k - A.ofLp k)) ^ 2 - 2 * bw c)) * f a ^ 2 ≤ ∫ (a : Space), pd (unit k) f a ^ 2 + 2 * bw c * (w a * f a) ^ 2
    refine integral_mono (by fun_prop) (by fun_prop) fun x => ?_
    --> x : Space
    --> ⊢ w x ^ 2 * pd (unit k) f x ^ 2 - w x * (w x * ((2 * bw c * (x.ofLp k - A.ofLp k)) ^ 2 - 2 * bw c)) * f x ^ 2 ≤ pd (unit k) f x ^ 2 + 2 * bw c * (w x * f x) ^ 2
    have : w x^2 ≤ 1 := hw ▸ pow_le_one₀ (exp_pos _).le (gauss_le b _)
    dsimp only
    nlinarith [mul_le_mul_of_nonneg_right this (sq_nonneg (pd (unit k) f x)), sq_nonneg (w x*f x*(2*bw c*(x k-A k)))]
  have G : ∫ x, gradSq f x = ∑ k, ∫ x, pd (unit k) f x^2 := integral_finsetSum _ (by intros; /-> i✝ : Fin 3;  a✝ : i✝ ∈ univ  ⊢ Integrable (fun x => pd (unit i✝) f x ^ 2) volume -/ fun_prop)
  have P : 0 ≤ ∫ x, (0.0001*(1/‖x-A‖^2*f x^2) - (th c-0.0008)*(-Zh c/‖x-A‖*(w x*f x*(w x*f x)) + (Zh c^2/50+3*bw c)*(w x*f x)^2) + (Vr c ‖x-A‖ + (sig c+0.000001)) * (f x * f x)) := by
    apply integral_nonneg_of_ae
    --> ⊢ 0 ≤ᵐ[volume] fun x => …
    filter_upwards [volume.ae_ne A] with x hx
    --> x : Space;  hx : x ≠ A
    --> ⊢ 0 x ≤ 1e-4 * (1 / ‖x - A‖ ^ 2 * f x ^ 2) - (th c - 8e-4) * (-Zh c / ‖x - A‖ * (w x * f x * (w x * f x)) + (Zh c ^ 2 / 50 + 3 * bw c) * (w x * f x) ^ 2) + (Vr c ‖x - A‖ + (sig c + 1e-6)) * (f x * f x)
    exact (mul_nonneg (C_le F c hc (norm_pos_iff.2 (sub_ne_zero.2 hx))) (sq_nonneg (f x))).trans_eq (by rw [hw]; ring)
  rw [integral_add (by fun_prop) (by fun_prop), integral_sub (by fun_prop) (by fun_prop), integral_const_mul, integral_const_mul, integral_add (by fun_prop) (by fun_prop), integral_const_mul] at P
  --> P : 0 ≤ (1e-4 * ∫ (a : Space), 1 / ‖a - A‖ ^ 2 * f a ^ 2) - (th c - 8e-4) * ((∫ (a : Space), -Zh c / ‖a - A‖ * (w a * f a * (w a * f a))) + (Zh c ^ 2 / 50 + 3 * bw c) * ∫ (a : Space), (w a * f a) ^ 2) + ∫ (a : Space), (Vr c ‖a - A‖ + (sig c + 1e-6)) * (f a * f a)
  rw [Fin.sum_univ_three] at H G
  --> H : … ≤ (∫ (x : Space), pd (unit 0) (fun x => w x * f x) x * pd (unit 0) (fun x => w x * f x) x) / 2 + (∫ (x : Space), pd (unit 1) (fun x => w x * f x) x * pd (unit 1) (fun x => w x * f x) x) / 2 + (∫ (x : Space), pd (unit 2) (fun x => w x * f x) x * pd (unit 2) (fun x => w x * f x) x) / 2 + …
  --> G : ∫ (x : Space), gradSq f x = ((∫ (x : Space), pd (unit 0) f x ^ 2) + ∫ (x : Space), pd (unit 1) f x ^ 2) + ∫ (x : Space), pd (unit 2) f x ^ 2
  rw [show bohrLevel (Zh c) 4 = -Zh c^2/50 by unfold bohrLevel; push_cast; ring] at H
  --> H : (-Zh c ^ 2 / 50 * ∫ (x : Space), (w x * f x) ^ 2) - 0 ≤ …
  have Q : 0 ≤ (∫ x, gradSq f x)/2 + ((∫ x, -Zh c/‖x-A‖*(w x*f x*(w x*f x))) + (Zh c^2/50+3*bw c)*∫ x, (w x*f x)^2) := by linarith [k1 0, k1 1, k1 2]
  rw [form₁_self (by fun_prop) hf.trial]; simp only [zero_mul, integral_zero]
  --> ⊢ 0 ≤ th c * ((∫ (x : Space), gradSq f x) / 2 + 0) + …
  linarith [mul_nonneg (sub_nonneg.2 h1) Q, hardy hf A]
end
end

-- Module One
def One.Facts : Prop :=
  (∀ «c» : ℕ, «c» < (2 : ℕ) → (Numerics.psd (30 : ℕ) fun «i» «j» : ℕ => ((-(Numerics.«FH» «c» (Numerics.«gi» «c» «i») (Numerics.«gi» «c» «j»))) - (if («i» = «j») then (Numerics.«gdn» (Numerics.«gi» «c» «i»)) else (0 : ℝ))))) ∧
  (∀ «c» : ℕ, «c» < (2 : ℕ) → (∀ «i» : ℕ, «i» < … (the rest restates the numerics in Lean)
section
noncomputable section
open QM Numerics Finset Real
def ip (f g : Space → ℝ) : ℝ := ∫ x, f x * g x
lemma ipc (f g) : ip f g = ip g f := by simp only [ip, mul_comm]
lemma ipn (f) : 0 ≤ ip f f := integral_nonneg fun _ => mul_self_nonneg _
lemma ipl {n} (c : ℕ → ℝ) (u : ℕ → Space → ℝ) {g} (hu : ∀ i, Rapid (u i)) (hg : Rapid g) : ip (fun x => ∑ i ∈ range n, c i * u i x) g = ∑ i ∈ range n, c i * ip (u i) g := by
  simp only [ip, sum_mul, mul_assoc]
  --> ⊢ ∫ (x : Space), ∑ x_1 ∈ range n, c x_1 * (u x_1 x * g x) = ∑ i ∈ range n, c i * ∫ (x : Space), u i x * g x
  rw [integral_finsetSum _ fun i _ => ((hu i).mul hg).integrable.const_mul _]; /-> ⊢ ∑ i ∈ range n, ∫ (a : Space), c i * (u i a * g a) = ∑ i ∈ range n, c i * ∫ (x : Space), u i x * g x -/ simp only [integral_const_mul]
lemma ipr {n} (c : ℕ → ℝ) (u : ℕ → Space → ℝ) {g} (hu : ∀ i, Rapid (u i)) (hg : Rapid g) : ip g (fun x => ∑ i ∈ range n, c i * u i x) = ∑ i ∈ range n, c i * ip g (u i) := by
  simp only [ipc g, ipl c u hu hg]
lemma ips {f g h} (a : Rapid f) (b : Rapid g) (c : Rapid h) : ip (fun x => f x-g x) h = ip f h-ip g h := by
  simp only [ip, sub_mul]; exact integral_sub (by fun_prop) (by fun_prop)
lemma ipm (c f h) : ip (fun x => c*f x) h = c*ip f h := by simp only [ip, mul_assoc, integral_const_mul]
lemma ipq {f g} (c) (a : Rapid f) (b : Rapid g) : ip (fun x => f x-c*g x) (fun x => f x-c*g x) = ip f f-2*c*ip f g+c^2*ip g g := by
  rw [ips a (by fun_prop) (by fun_prop), ipm, ipc f, ipc g, ips a (by fun_prop) a, ips a (by fun_prop) b, ipm, ipm, ipc g f]; /-> ⊢ ip f f - c * ip f g - c * (ip f g - c * ip g g) = ip f f - 2 * c * ip f g + c ^ 2 * ip g g -/ ring
lemma slow_int {U : Space → ℝ} (hU : Slow U) {f} (hf : Rapid f) : Integrable fun x => U x * f x := by fun_prop
lemma sum_int {n} (c : ℕ → ℝ) (U : ℕ → Space → ℝ) (hU : ∀ i, Slow (U i)) {f} (hf : Rapid f) : ∫ x, (∑ i ∈ range n, c i * U i x) * f x = ∑ i ∈ range n, c i * ∫ x, U i x * f x := by
  simp only [sum_mul, mul_assoc]
  --> ⊢ ∫ (x : Space), ∑ x_1 ∈ range n, c x_1 * (U x_1 x * f x) = ∑ i ∈ range n, c i * ∫ (x : Space), U i x * f x
  rw [integral_finsetSum _ fun i _ => (slow_int (hU i) hf).const_mul _]; /-> ⊢ ∑ i ∈ range n, ∫ (a : Space), c i * (U i a * f a) = ∑ i ∈ range n, c i * ∫ (x : Space), U i x * f x -/ simp only [integral_const_mul]
lemma slow_g3 {a : ℝ} (h : 0 ≤ a) (A : Space) : Slow fun x : Space => exp (-a*‖x-A‖^2) := (slow_gauss h).comp_real (by fun_prop)
lemma tA_nn (w t) : 0 ≤ tA w t := by unfold tA; /-> ⊢ 0 ≤ if w = 0 then 0 else if w < 3 then Va (t % nV) else Va (t / nV) + Va (t % nV) -/ split_ifs <;> linarith [Va_pos (t/nV), Va_pos (t%nV)]
def Pw (w : ℕ) (x : Space) := ∑ t ∈ range (nT w), tC w t * exp (-tA w t*‖x-zp (tZ w t)‖^2)
def Vn (c : ℕ) (x : Space) := Vr c ‖x-zp (cz c)‖
def Vz (z : ℕ) (x : Space) := sh z + lA z*Vn 0 x + lB z*Vn 1 x
lemma slow_Pw (w) : Slow (Pw w) := Slow.sum _ fun _ _ => (slow_g3 (tA_nn _ _) _).const_mul _
@[fun_prop] lemma slow_Vz (z) : Slow (Vz z) := by unfold Vz Vn; /-> ⊢ Slow fun x => sh z + lA z * Vr 0 ‖x - zp (cz 0)‖ + lB z * Vr 1 ‖x - zp (cz 1)‖ -/ fun_prop
lemma Pw1 (w x) (h : w ≠ 0) (k : w<3) : Pw w x = Vn (w-1) x := by
  simp only [Pw,nT,tC,tA,tZ,if_neg h,if_pos k]
  --> ⊢ ∑ x_1 ∈ range nV, Vc (w - 1) (x_1 % nV) * rexp (-Va (x_1 % nV) * ‖x - zp (cz (w - 1))‖ ^ 2) = Vn (w - 1) x
  exact sum_congr rfl fun t ht => by rw [Nat.mod_eq_of_lt (mem_range.1 ht)]
lemma Pw2 (w x) (k : ¬w<3) : Pw w x = Vn (kc1 w) x * Vn (kc2 w) x := by
  simp only [Pw,nT,tC,tA,tZ,if_neg k,if_neg (show w ≠ 0 by omega),Vn,Vr,GS,sum_mul_sum]
  rw [← sum_range_div_mod]; refine sum_congr rfl fun t _ => ?_
  --> t : ℕ;  x✝ : t ∈ range (nV * nV)  ⊢ (long)
  have := Va_pos (t/nV); have := Va_pos (t%nV)
  --> this✝ : 0 < Va (t / nV);  this : 0 < Va (t % nV)  ⊢ (long)
  rw [mul_assoc, ← exp_add, mul_mul_mul_comm, ← exp_add]; congr 2
  --> ⊢ -(Va (t / nV) * Va (t % nV) / (Va (t / nV) + Va (t % nV))) * (cz (kc1 w) - cz (kc2 w)) ^ 2 + -(Va (t / nV) + Va (t % nV)) * ‖x - zp ((Va (t / nV) * cz (kc1 w) + Va (t % nV) * cz (kc2 w)) / (Va (t / nV) + Va (t % nV)))‖ ^ 2 = -Va (t / nV) * ‖x - zp (cz (kc1 w))‖ ^ 2 + -Va (t % nV) * ‖x - zp (cz (kc2 w))‖ ^ 2
  simp only [nsq, PiLp.sub_apply, zp0, zp1, zp2]; field_simp; /-> ⊢ -(Va (t / nV) * Va (t % nV) * (cz (kc1 w) - cz (kc2 w)) ^ 2) + -((Va (t / nV) + Va (t % nV)) ^ 2 * ((x.ofLp 0 - 0) ^ 2 + (x.ofLp 1 - 0) ^ 2) + ((Va (t / nV) + Va (t % nV)) * x.ofLp 2 - …) ^ 2) = (Va (t / nV) + Va (t % nV)) * (-(Va (t / nV) * ((x.ofLp 0 - 0) ^ 2 + (x.ofLp 1 - 0) ^ 2 + (x.ofLp 2 - cz (kc1 w)) ^ 2)) + -(Va (t % nV) * ((x.ofLp 0 - 0) ^ 2 + (x.ofLp 1 - 0) ^ 2 + (x.ofLp 2 - cz (kc2 w)) ^ 2))) -/ ring
lemma Vz_pow (z k x) (h : k<2) : Vz z x^(k+1) = ∑ w ∈ range (3+3*k), lam z k w * Pw w x := by
  have : Pw 0 x = 1 := by simp [Pw,nT,tC,tA]
  interval_cases k <;> simp [sum_range_succ, lam, this, Pw1, Pw2, kc1, kc2, Vz]; /-> h : 1 < 2  ⊢ (sh z + lA z * Vn 0 x + lB z * Vn 1 x) ^ 2 = sh z ^ 2 + 2 * sh z * lA z * Vn 0 x + 2 * sh z * lB z * Vn 1 x + lA z ^ 2 * (Vn 0 x * Vn 0 x) + lB z ^ 2 * (Vn 1 x * Vn 1 x) + 2 * lA z * lB z * (Vn 0 x * Vn 1 x) -/ ring
def Ha (z a : ℕ) (x : Space) := -th z/2*ao (a+nA) x + Vz z x*ao a x
def Hf (z i : ℕ) (x : Space) := ∑ k ∈ range (fl i), fc i k * Ha z (fo i+k) x
@[fun_prop] lemma Ha_rapid (z a) : Rapid (Ha z a) := by unfold Ha; /-> ⊢ Rapid fun x => -th z / 2 * ao (a + nA) x + Vz z x * ao a x -/ fun_prop
@[fun_prop] lemma Hf_rapid (z a) : Rapid (Hf z a) := by unfold Hf; /-> ⊢ Rapid fun x => ∑ k ∈ range (fl a), fc a k * Ha z (fo a + k) x -/ fun_prop
def Qz (z : ℕ) (f g : Space → ℝ) := th z * form₁ (fun _ => 0) f g + ∫ x, Vz z x * (f x*g x)
lemma Qform (z) : IsForm Trial (Qz z) := ((isL2Form_form₁ (v := fun _ => 0) (by fun_prop)).toIsForm.mul (th z)).add (isForm_potential (slow_Vz z).weight)
lemma Ha_ip (z a) {f} (hf : Rapid f) : ip (Ha z a) f = -th z/2*ip (ao (a+nA)) f + ∫ x, Vz z x*(ao a x*f x) := by
  simp only [ip, Ha, add_mul, mul_assoc]; /-> ⊢ ∫ (x : Space), -th z / 2 * (ao (a + nA) x * f x) + Vz z x * (ao a x * f x) = (-th z / 2 * ∫ (x : Space), ao (a + nA) x * f x) + … -/ rw [integral_add (by fun_prop) (by fun_prop), integral_const_mul]
lemma fn_l (i) {f} (hf : Rapid f) : ip (fn i) f = ∑ k ∈ range (fl i), fc i k*ip (ao (fo i+k)) f := ipl _ _ (fun _ => ao_rapid _) hf
lemma Hf_l (z i) {f} (hf : Rapid f) : ip (Hf z i) f = ∑ k ∈ range (fl i), fc i k*ip (Ha z (fo i+k)) f := ipl _ _ (fun _ => Ha_rapid _ _) hf
variable (F : AO.Facts)
include F
lemma pot_eq (z k a b) (hk : k<2) : pot z k a b = ∫ x, Vz z x^(k+1)*(ao a x*ao b x) := by
  have W (w P s v) : WL w P s v = WV w P s v := by unfold WL WT; /-> ⊢ (if 2 * s + v < wl w P then if 2 * s + v < wl w P then WV w P s v else 0 else WV w P s v) = WV w P s v -/ split_ifs <;> rfl
  simp only [ao_mul F, mul_sum, mul_left_comm (Vz _ _^_)]
  --> ⊢ pot z k a b = ∫ (x : Space), ∑ x_1 ∈ range (nH a b), den a b x_1 * (Vz z x ^ (k + 1) * hg a b x_1 x)
  rw [integral_finsetSum _ (by intros; /-> a✝ : i✝ ∈ range (nH a b)  ⊢ Integrable (fun x => den a b i✝ * (Vz z x ^ (k + 1) * hg a b i✝ x)) volume -/ fun_prop)]
  --> ⊢ pot z k a b = ∑ i ∈ range (nH a b), ∫ (a_1 : Space), den a b i * (Vz z a_1 ^ (k + 1) * hg a b i a_1)
  simp only [integral_const_mul, Vz_pow _ _ _ hk, sum_int _ _ slow_Pw (hg_rapid _ _ _)]
  --> ⊢ pot z k a b = ∑ x ∈ range (nH a b), den a b x * ∑ i ∈ range (3 + 3 * k), lam z k i * ∫ (x_1 : Space), Pw i x_1 * hg a b x x_1
  have this (w h) := sum_int (n := nT w) (tC w) _ (fun t => slow_g3 (tA_nn w t) (zp (tZ w t))) (hg_rapid a b h)
  --> this : ∀ (w h : ℕ), ∫ (x : Space), (∑ i ∈ range (nT w), tC w i * rexp (-tA w i * ‖x - zp (tZ w i)‖ ^ 2)) * hg a b h x = ∑ i ∈ range (nT w), tC w i * ∫ (x : Space), rexp (-tA w i * ‖x - zp (tZ w i)‖ ^ 2) * hg a b h x
  simp only [Pw, this]
  --> ⊢ pot z k a b = ∑ x ∈ range (nH a b), den a b x * ∑ x_1 ∈ range (3 + 3 * k), lam z k x_1 * ∑ i ∈ range (nT x_1), tC x_1 i * ∫ (x_2 : Space), rexp (-tA x_1 i * ‖x_2 - zp (tZ x_1 i)‖ ^ 2) * hg a b x x_2
  simp only [hg, hermiteGauss_gaussian (pp_pos _) (tA_nn _ _), zp_sub, pot]
  split_ifs with h
  --> h : oX a b = 0 ∧ oY a b = 0  ⊢ (long)
  · simp only [h.1, h.2, add_zero, hg_even, W, WV, mul_sum, mul_left_comm (dd2 _ _)]
  --> h : ¬(oX a b = 0 ∧ oY a b = 0)
  --> ⊢ 0 = ∑ x ∈ range (nH a b), den a b x * ∑ x_1 ∈ range (3 + 3 * k), lam z k x_1 * ∑ x_2 ∈ range (nT x_1), tC x_1 x_2 * (√(π / (pp (pid (aE a) (aE b)) + tA x_1 x_2)) ^ 3 * hermiteGauss (pp (pid (aE a) (aE b)) * tA x_1 x_2 / (pp (pid (aE a) (aE b)) + tA x_1 x_2)) ![2 * hI x + oX a b, 2 * hJ x + oY a b, hV x] (zp (pz (pid (aE a) (aE b)) - tZ x_1 x_2)))
  · have : oX a b < 2 ∧ oY a b < 2 := ⟨Nat.mod_lt _ two_pos, Nat.mod_lt _ two_pos⟩
    have this (q x t) := hg_odd q x ![2*hI t+oX a b,2*hJ t+oY a b,hV t] (by simp only [Matrix.cons_val]; /-> q x : ℝ;  t : ℕ  ⊢ (2 * hI t + oX a b) % 2 = 1 ∨ (2 * hJ t + oY a b) % 2 = 1 -/ omega)
    --> this : ∀ (q x : ℝ) (t : ℕ), hermiteGauss q ![2 * hI t + oX a b, 2 * hJ t + oY a b, hV t] (zp x) = 0
    simp [this]
lemma Sx_eq (a b) : Sx a b = ip (ao a) (ao b) := (ao_ovl F a b).symm
lemma Hx_eq (z a b) : Hx z a b = ip (Ha z a) (ao b) := by
  simp only [Hx, Ha_ip _ _ (ao_rapid b), Sx_eq F, pot_eq F _ 0 _ _ two_pos, zero_add, pow_one]
lemma Gx_eq (z a b) : Gx z a b = ip (Ha z a) (Ha z b) := by
  simp only [Gx, Sx_eq F, pot_eq F _ 0 _ _ two_pos, pot_eq F _ 1 _ _ one_lt_two, ip, ← integral_const_mul]
  --> ⊢ (((∫ (a_1 : Space), th z ^ 2 / 4 * (ao (a + nA) a_1 * ao (b + nA) a_1)) + ∫ (a_1 : Space), -th z / 2 * (Vz z a_1 ^ (0 + 1) * (ao (a + nA) a_1 * ao b a_1))) + ∫ (a_1 : Space), -th z / 2 * (Vz z a_1 ^ (0 + 1) * (ao (b + nA) a_1 * ao a a_1))) + ∫ (x : Space), Vz z x ^ (1 + 1) * (ao a x * ao b x) = ∫ (x : Space), Ha z a x * Ha z b x
  rw [← integral_add (by fun_prop) (by fun_prop), ← integral_add (by fun_prop) (by fun_prop), ← integral_add (by fun_prop) (by fun_prop)]
  --> ⊢ ∫ (a_1 : Space), … + … + … + Vz z a_1 ^ (1 + 1) * (ao a a_1 * ao b a_1) = ∫ (x : Space), Ha z a x * Ha z b x
  congr 1; ext x; unfold Ha; /-> x : Space  ⊢ th z ^ 2 / 4 * (ao (a + nA) x * ao (b + nA) x) + -th z / 2 * (Vz z x ^ (0 + 1) * (ao (a + nA) x * ao b x)) + -th z / 2 * (Vz z x ^ (0 + 1) * (ao (b + nA) x * ao a x)) + Vz z x ^ (1 + 1) * (ao a x * ao b x) = (-th z / 2 * ao (a + nA) x + Vz z x * ao a x) * (-th z / 2 * ao (b + nA) x + Vz z x * ao b x) -/ ring
lemma FS_eq (i j) : FS i j = ip (fn i) (fn j) := by
  rw [ipc, fn_l _ (fn_rapid _)]; /-> ⊢ FS i j = ∑ k ∈ range (fl j), fc j k * ip (ao (fo j + k)) (fn i) -/ simp only [ipc _ (fn i), fn_l _ (ao_rapid _), FS, ShT, St, Sx_eq F]
lemma FH_eq (z i j) : FH z i j = ip (Hf z i) (fn j) := by
  have this (a b) : HL z a b = Hx z a b := by unfold HL HT; /-> ⊢ (if z = 2 ∧ nB ≤ a then if nB ≤ a then Hx 2 a b else 0 else Hx z a b) = Hx z a b -/ grind
  rw [ipc, fn_l _ (Hf_rapid _ _)]; /-> ⊢ FH z i j = ∑ k ∈ range (fl j), fc j k * ip (ao (fo j + k)) (Hf z i) -/ simp only [ipc _ (Hf z i), Hf_l _ _ (ao_rapid _), FH, Hh, this, Hx_eq F]
lemma FG_eq (z i j) : FG z i j = ip (Hf z i) (Hf z j) := by
  have this (a b) : Gl z a b = Gx z a b := by
    have : Gx 2 b a = Gx 2 a b := by rw [Gx_eq F, Gx_eq F, ipc]
    unfold Gl Gt; /-> ⊢ (if z = 2 ∧ nB ≤ b ∧ b ≤ a then if nB ≤ b ∧ b ≤ a then Gx 2 a b else 0 else if z = 2 ∧ nB ≤ a ∧ a ≤ b then if nB ≤ a ∧ a ≤ b then Gx 2 b a else 0 else Gx z a b) = Gx z a b -/ grind
  rw [ipc, Hf_l _ _ (Hf_rapid _ _)]; /-> ⊢ FG z i j = ∑ k ∈ range (fl j), fc j k * ip (Ha z (fo j + k)) (Hf z i) -/ simp only [ipc _ (Hf z i), Hf_l _ _ (Ha_rapid _ _), FG, Gh, this, Gx_eq F]
lemma Qz_fn (z i) {f} (hf : Trial f) : Qz z (fn i) f = ip (Hf z i) f := by
  have := fn_l i (f := fun x => Vz z x*f x) (by fun_prop)
  --> this : (ip (fn i) fun x => Vz z x * f x) = ∑ k ∈ range (fl i), fc i k * ip (ao (fo i + k)) fun x => Vz z x * f x
  simp only [ip, mul_left_comm _ (Vz _ _)] at this
  --> this : ∫ (x : Space), Vz z x * (fn i x * f x) = ∑ x ∈ range (fl i), fc i x * ∫ (x_1 : Space), Vz z x_1 * (ao (fo i + x) x_1 * f x_1)
  simp only [Qz, this, fn_kin F i hf, Hf_l _ _ hf.rapid, Ha_ip _ _ hf.rapid, mul_add, sum_add_distrib, mul_left_comm _ (-th z/2), ← mul_sum]
  --> ⊢ th z * ((-∑ k ∈ range (fl i), fc i k * ∫ (x : Space), ao (fo i + k + nA) x * f x) / 2) + ∑ x ∈ range (fl i), fc i x * ∫ (x_1 : Space), Vz z x_1 * (ao (fo i + x) x_1 * f x_1) = -th z / 2 * ∑ i_1 ∈ range (fl i), fc i i_1 * ip (ao (fo i + i_1 + nA)) f + ∑ x ∈ range (fl i), fc i x * ∫ (x_1 : Space), Vz z x_1 * (ao (fo i + x) x_1 * f x_1)
  unfold ip; /-> ⊢ … = (-th z / 2 * ∑ i_1 ∈ range (fl i), fc i i_1 * ∫ (x : Space), ao (fo i + i_1 + nA) x * f x) + … -/ ring
variable (R : Rad.Facts) (O : One.Facts)
include R O
lemma step1 (c) (hc : c<2) {f} (hf : Trial f) : 0 ≤ Qz c f f + ∑ i ∈ range 30, ip (fn (gi c i)) f^2 + opar c*ip f f := by
  have tp : 0 < th c := by linarith [(R.2.2.2.2.2.1 c hc).1]
  have e (f) (hf : Trial f) : Qz c f f = th c*(form₁ (fun x => Vz c x/th c) f f - 0*∫ x, f x^2) := by
    rw [Qz, form₁_self (by fun_prop) hf, form₁_self (by fun_prop) hf]
    --> ⊢ th c * ((∫ (x : Space), gradSq f x) / 2 + ∫ (x : Space), 0 * f x ^ 2) + ∫ (x : Space), Vz c x * (f x * f x) = th c * (((∫ (x : Space), gradSq f x) / 2 + ∫ (x : Space), Vz c x / th c * f x ^ 2) - 0 * ∫ (x : Space), f x ^ 2)
    simp only [zero_mul, integral_zero, div_mul_eq_mul_div, integral_div, ← sq]; field_simp; /-> ⊢ th c * ((∫ (x : Space), gradSq f x) + 2 * 0) + 2 * ∫ (x : Space), Vz c x * f x ^ 2 = ((th c * ∫ (x : Space), gradSq f x) + 2 * ∫ (x : Space), Vz c x * f x ^ 2) - th c * 2 * 0 -/ ring
  have v (x) : Vr c ‖x-zp (cz c)‖+(sig c+0.000001) = Vz c x := by interval_cases c <;> simp [Vz,lA,lB,sh,Vn] <;> ring
  have c0 := count30 R c hc (zp (cz c))
  --> c0 : IndexLE Test (fun f => th c * form₁ (fun x => 0) f f + ∫ (x : Space), (Vr c ‖x - zp (cz c)‖ + (sig c + 1e-6)) * (f x * f x)) 30
  simp only [v] at c0
  --> c0 : IndexLE Test (fun f => th c * form₁ (fun x => 0) f f + ∫ (x : Space), Vz c x * (f x * f x)) 30
  have c1 : IndexLE Trial (fun f => Qz c f f) 30 := (fewBelow_trial (v := fun x => Vz c x/th c) (ρ := 0) (by fun_prop)
    (c0.mono fun f hf => ⟨hf, fun h => nonneg_of_mul_nonneg_right (h.trans_eq (e f hf.trial)) tp⟩)).mono fun f hf => ⟨hf, fun h => (mul_nonneg tp.le h).trans_eq (e f hf).symm⟩
  have := (Qform c).finite_rank_le (u := fun i => fn (gi c i)) (d := fun i => gdn (gi c i)) c1 (fun _ _ => fn_trial _) (fun i hi => (O.2.1 c hc i hi).1)
    (psd_congr (O.1 c hc) fun i _ j _ => by rw [FH_eq F, Qz_fn F _ _ (fn_trial _)]) f hf
  --> this : 0 ≤ Qz c f f + ∑ i ∈ range 30, Qz c (fn (gi c i)) f ^ 2 / gdn (gi c i)
  refine this.trans ?_
  --> ⊢ Qz c f f + ∑ i ∈ range 30, Qz c (fn (gi c i)) f ^ 2 / gdn (gi c i) ≤ …
  grw [← mul_le_mul_of_nonneg_right (O.2.2.1 c hc) (ipn f)]
  --> ⊢ … ≤ … + (∑ i ∈ range 30, 6 * (FG c (gi c i) (gi c i) - 2 * glam (gi c i) * FH c (gi c i) (gi c i) + glam (gi c i) ^ 2 * FS (gi c i) (gi c i)) / gdn (gi c i)) * ip f f
  rw [add_assoc, sum_mul, ← sum_add_distrib]
  --> ⊢ … ≤ Qz c f f + ∑ x ∈ range 30, (ip (fn (gi c x)) f ^ 2 + 6 * (FG c (gi c x) (gi c x) - 2 * glam (gi c x) * FH c (gi c x) (gi c x) + glam (gi c x) ^ 2 * FS (gi c x) (gi c x)) / gdn (gi c x) * ip f f)
  refine add_le_add le_rfl (sum_le_sum fun i hi => ?_)
  --> i : ℕ;  hi : i ∈ range 30
  --> ⊢ … ≤ ip (fn (gi c i)) f ^ 2 + 6 * (FG c (gi c i) (gi c i) - 2 * glam (gi c i) * FH c (gi c i) (gi c i) + glam (gi c i) ^ 2 * FS (gi c i) (gi c i)) / gdn (gi c i) * ip f f
  obtain ⟨d,l⟩ := O.2.1 c hc i (mem_range.1 hi)
  --> d : 0 < gdn (gi c i);  l : 1.2 * glam (gi c i) ^ 2 ≤ gdn (gi c i)
  generalize gi c i = g at *
  --> g : ℕ;  d : 0 < gdn g;  l : 1.2 * glam g ^ 2 ≤ gdn g
  --> ⊢ Qz c (fn g) f ^ 2 / gdn g ≤ ip (fn g) f ^ 2 + 6 * (FG c g g - 2 * glam g * FH c g g + glam g ^ 2 * FS g g) / gdn g * ip f f
  rw [Qz_fn F _ _ hf, FG_eq F, FH_eq F, FS_eq F, ← ipq _ (Hf_rapid _ _) (fn_rapid _), div_mul_eq_mul_div, add_div' _ _ _ d.ne']
  --> ⊢ ip (Hf c g) f ^ 2 / gdn g ≤ (ip (fn g) f ^ 2 * gdn g + (6 * ip (fun x => Hf c g x - glam g * fn g x) fun x => Hf c g x - glam g * fn g x) * ip f f) / gdn g
  gcongr
  --> ⊢ ip (Hf c g) f ^ 2 ≤ ip (fn g) f ^ 2 * gdn g + …
  have cs {r} (h : Rapid r) : ip r f^2 ≤ ip r r*ip f f := by simpa only [ip, sq] using cauchy_schwarz h.memLp hf.memLp (μ := volume)
  have := cs (r := fun x => Hf c g x-glam g*fn g x) (by fun_prop)
  --> this : ip (fun x => Hf c g x - glam g * fn g x) f ^ 2 ≤ (ip (fun x => Hf c g x - glam g * fn g x) fun x => Hf c g x - glam g * fn g x) * ip f f
  rw [ips (by fun_prop) (by fun_prop) hf.rapid, ipm] at this
  --> this : (ip (Hf c g) f - glam g * ip (fn g) f) ^ 2 ≤ …
  linarith [mul_le_mul_of_nonneg_right l (sq_nonneg (ip (fn g) f)), sq_nonneg (5*ip (Hf c g) f-6*glam g*ip (fn g) f)]
lemma step2 {f} (hf : Trial f) : 0 ≤ Qz 2 f f + ∑ g ∈ range 60, ip (fn (nO+g)) f^2 := by
  have a := step1 F R O 0 two_pos hf; have b := step1 F R O 1 one_lt_two hf
  --> a : 0 ≤ Qz 0 f f + ∑ i ∈ range 30, ip (fn (gi 0 i)) f ^ 2 + opar 0 * ip f f
  --> b : 0 ≤ Qz 1 f f + ∑ i ∈ range 30, ip (fn (gi 1 i)) f ^ 2 + opar 1 * ip f f
  obtain ⟨t,_,s,_⟩ := O.2.2.2.1
  --> t : th 2 = th 0 + th 1;  left✝ : th 2 ≤ 0.999952;  s : sh 0 + sh 1 + opar 0 + opar 1 ≤ sh 2
  --> right✝ : 0 < opar 3
  have : (∫ x, Vz 0 x*(f x*f x)) + ∫ x, Vz 1 x*(f x*f x) = (∫ x, Vz 2 x*(f x*f x)) + (sh 0+sh 1-sh 2)*ip f f := by
    rw [ip, ← integral_const_mul, ← integral_add (by fun_prop) (by fun_prop), ← integral_add (by fun_prop) (by fun_prop)]
    --> ⊢ ∫ (a : Space), Vz 0 a * (f a * f a) + Vz 1 a * (f a * f a) = ∫ (a : Space), Vz 2 a * (f a * f a) + (sh 0 + sh 1 - sh 2) * (f a * f a)
    congr 1; ext x; simp [Vz,lA,lB]; /-> x : Space  ⊢ (sh 0 + Vn 0 x) * (f x * f x) + (sh 1 + Vn 1 x) * (f x * f x) = (sh 2 + Vn 0 x + Vn 1 x) * (f x * f x) + (sh 0 + sh 1 - sh 2) * (f x * f x) -/ ring
  rw [sum_range_add _ 30 30]; simp only [Qz, gi, t, mul_zero, zero_add, mul_one] at *
  --> a : 0 ≤ (th 0 * form₁ (fun x => 0) f f + ∫ (x : Space), Vz 0 x * (f x * f x)) + ∑ x ∈ range 30, ip (fn (nO + x)) f ^ 2 + opar 0 * ip f f
  --> b : 0 ≤ (th 1 * form₁ (fun x => 0) f f + ∫ (x : Space), Vz 1 x * (f x * f x)) + ∑ x ∈ range 30, ip (fn (nO + (30 + x))) f ^ 2 + opar 1 * ip f f
  --> t : True;  left✝ : th 0 + th 1 ≤ 0.999952
  --> ⊢ 0 ≤ ((th 0 + th 1) * form₁ (fun x => 0) f f + ∫ (x : Space), Vz 2 x * (f x * f x)) + (∑ x ∈ range 30, ip (fn (nO + x)) f ^ 2 + ∑ x ∈ range 30, ip (fn (nO + (30 + x))) f ^ 2)
  linarith [mul_le_mul_of_nonneg_right s (ipn f)]
lemma step3 {f} (hf : Trial f) : quad nF MM (fun i => ip (fn i) f) ≤ Qz 2 f f + opar 3*ip f f := by
  have dp := O.2.2.2.1.2.2.2
  --> dp : 0 < opar 3
  obtain ⟨c,hc⟩ : ∃ c : ℕ → ℝ, ∀ i, ip (fn i) f = c i := ⟨_, fun _ => rfl⟩
  obtain ⟨r,hr⟩ : ∃ r : ℕ → Space → ℝ, ∀ i, r i = fun x => Hf 2 (nF+i) x - ∑ p ∈ range nF, WW i p*fn p x := ⟨_, fun _ => rfl⟩
  have rr (i) : Rapid (r i) := by rw [hr]; /-> ⊢ Rapid fun x => Hf 2 (nF + i) x - ∑ p ∈ range nF, WW i p * fn p x -/ fun_prop
  have rl (i) {g} (hg : Rapid g) : ip (r i) g = ip (Hf 2 (nF+i)) g - ∑ p ∈ range nF, WW i p*ip (fn p) g := by
    rw [hr, ips (by fun_prop) (by fun_prop) hg, ipl _ _ fn_rapid hg]
  have fh (i j) : FHT i j = ip (Hf 2 (nF+i)) (fn j) := FH_eq F ..
  have res (i j) : RES i j = ip (r i) (r j) := by
    have : FGT i j = FG 2 (nF+i) (nF+j) := sum_congr rfl fun k _ => by unfold GhT; /-> k : ℕ;  x✝ : k ∈ range (fl (nF + j))  ⊢ (fc (nF + j) k * if nB ≤ fo (nF + j) + k then if nB ≤ fo (nF + j) + k then Gh 2 (nF + i) (fo (nF + j) + k) else 0 else Gh 2 (nF + i) (fo (nF + j) + k)) = fc (nF + j) k * Gh 2 (nF + i) (fo (nF + j) + k) -/ split_ifs <;> rfl
    rw [ipc, rl j (rr i)]; /-> ⊢ RES i j = ip (Hf 2 (nF + j)) (r i) - ∑ p ∈ range nF, WW j p * ip (fn p) (r i) -/ simp only [ipc _ (r i), rl i (fn_rapid _), rl i (Hf_rapid _ _), RES, RF, fh, FS_eq F, this, FG_eq F, ipc (fn _) (Hf _ _)]
  obtain ⟨v,hv⟩ : ∃ v : Space → ℝ, v = fun x => ∑ i ∈ range nF, c i*fn (nF+i) x := ⟨_, rfl⟩
  have vt : Trial v := by rw [hv]; /-> ⊢ Trial fun x => ∑ i ∈ range nF, c i * fn (nF + i) x -/ fun_prop
  have Q := Qform 2
  --> Q : IsForm Trial (Qz 2)
  have qv {g} (hg : Trial g) : Qz 2 v g = ∑ i ∈ range nF, c i*ip (Hf 2 (nF+i)) g := by
    have := ipl (n := nF) c (fun i => fn (nF+i)) (g := fun x => Vz 2 x*g x) (fun _ => fn_rapid _) (by fun_prop)
    --> this : (ip (fun x => ∑ i ∈ range nF, c i * fn (nF + i) x) fun x => Vz 2 x * g x) = ∑ i ∈ range nF, c i * ip (fn (nF + i)) fun x => Vz 2 x * g x
    simp only [ip, mul_left_comm _ (Vz _ _)] at this
    --> this : ∫ (x : Space), Vz 2 x * ((∑ i ∈ range nF, c i * fn (nF + i) x) * g x) = ∑ x ∈ range nF, c x * ∫ (x_1 : Space), Vz 2 x_1 * (fn (nF + x) x_1 * g x_1)
    simp only [← Qz_fn F _ _ hg, Qz, hv, this]
    --> ⊢ th 2 * form₁ (fun x => 0) (fun x => ∑ i ∈ range nF, c i * fn (nF + i) x) g + ∑ x ∈ range nF, c x * ∫ (x_1 : Space), Vz 2 x_1 * (fn (nF + x) x_1 * g x_1) = ∑ x ∈ range nF, c x * (th 2 * form₁ (fun x => 0) (fn (nF + x)) g + ∫ (x_1 : Space), Vz 2 x_1 * (fn (nF + x) x_1 * g x_1))
    rw [form₁_sum (by fun_prop) _ _ (fun _ _ => fn_trial _) hg, mul_sum, ← sum_add_distrib]
    --> ⊢ ∑ x ∈ range nF, (th 2 * (c x * form₁ (fun x => 0) (fn (nF + x)) g) + …) = …
    exact sum_congr rfl fun _ _ => by ring
  have ft := Q.closed (-1) v f vt hf
  --> ft : Trial (-1 • v + f)
  have A := step2 F R O ft
  --> A : 0 ≤ Qz 2 (-1 • v + f) (-1 • v + f) + ∑ g ∈ range 60, ip (fn (nO + g)) (-1 • v + f) ^ 2
  rw [Q.linear _ ft _ _ _ vt hf, Q.symm _ _ ft vt, Q.symm _ _ ft hf, Q.linear _ vt _ _ _ vt hf, Q.linear _ hf _ _ _ vt hf, Q.symm _ _ hf vt, qv hf, qv vt] at A
  --> A : 0 ≤ -1 * (-1 * ∑ i ∈ range nF, c i * ip (Hf 2 (nF + i)) v + ∑ i ∈ range nF, c i * ip (Hf 2 (nF + i)) f) + (-1 * ∑ i ∈ range nF, c i * ip (Hf 2 (nF + i)) f + Qz 2 f f) + …
  have vr {g} (hg : Rapid g) : ip g v = ∑ i ∈ range nF, c i*ip g (fn (nF+i)) := hv ▸ ipr _ _ (fun _ => fn_rapid _) hg
  have e1 : ∑ i ∈ range nF, c i*ip (Hf 2 (nF+i)) v = quad nF (fun i j => FHT i (nF+j)) c := by
    simp only [vr (Hf_rapid _ _), quad, fh, mul_sum]; /-> ⊢ ∑ x ∈ range nF, ∑ i ∈ range nF, c x * (c i * ip (Hf 2 (nF + x)) (fn (nF + i))) = ∑ x ∈ range nF, ∑ x_1 ∈ range nF, c x * ip (Hf 2 (nF + x)) (fn (nF + x_1)) * c x_1 -/ exact sum_congr rfl fun _ _ => sum_congr rfl fun _ _ => by ring
  have e2 : ∑ g ∈ range 60, ip (fn (nO+g)) ((-1:ℝ) • v+f)^2 = quad nF (fun i j => ∑ g ∈ range 60, GA g i*GA g j) c := by
    rw [quad_sum]; refine sum_congr rfl fun g hg => ?_
    --> g : ℕ;  hg : g ∈ range 60
    --> ⊢ ip (fn (nO + g)) (-1 • v + f) ^ 2 = quad nF (fun i j => GA g i * GA g j) c
    have : nO+g<nF := by have := mem_range.1 hg; unfold nF; /-> this : g < 60  ⊢ nO + g < nO + 60 -/ omega
    have e : (-1:ℝ) • v+f = fun x => f x-v x := by ext x; simp; /-> x : Space  ⊢ -v x + f x = f x - v x -/ ring
    have : ip (fn (nO+g)) ((-1:ℝ) • v+f) = ∑ i ∈ range nF, c i*GA g i := by
      rw [e, ipc, ips hf.rapid vt.rapid (fn_rapid _), ipc f, ipc v, vr (fn_rapid _), hc]
      --> ⊢ c (nO + g) - ∑ i ∈ range nF, c i * ip (fn (nO + g)) (fn (nF + i)) = ∑ i ∈ range nF, c i * GA g i
      simp [GA, mul_sub, this, FS_eq F]
    rw [this, sq, sum_mul_sum]; /-> ⊢ ∑ i ∈ range nF, ∑ j ∈ range nF, c i * GA g i * (c j * GA g j) = quad nF (fun i j => GA g i * GA g j) c -/ exact sum_congr rfl fun _ _ => sum_congr rfl fun _ _ => by ring
  obtain ⟨w,hw⟩ : ∃ w : Space → ℝ, w = fun x => ∑ i ∈ range nF, c i*r i x := ⟨_, rfl⟩
  have wr : Rapid w := by rw [hw]; /-> ⊢ Rapid fun x => ∑ i ∈ range nF, c i * r i x -/ fun_prop
  have e3 : ip w w = quad nF RES c := by
    simp only [quad, res, hw, ip]; /-> ⊢ ∫ (x : Space), (∑ i ∈ range nF, c i * r i x) * ∑ i ∈ range nF, c i * r i x = ∑ x ∈ range nF, ∑ x_1 ∈ range nF, (c x * ∫ (x_2 : Space), r x x_2 * r x_1 x_2) * c x_1 -/ exact integral_sum_mul_sum _ _ _ _ fun i _ j _ => ((rr i).mul (rr j)).integrable
  have e4 : ip w f = ∑ i ∈ range nF, c i*ip (Hf 2 (nF+i)) f - quad nF WW c := by
    rw [hw, ipl _ _ rr hf.rapid]; /-> ⊢ ∑ i ∈ range nF, c i * ip (r i) f = ∑ i ∈ range nF, c i * ip (Hf 2 (nF + i)) f - quad nF WW c -/ simp only [rl _ hf.rapid, hc, mul_sub, sum_sub_distrib, quad, mul_sum, mul_assoc]
  have B : 0 ≤ 1/opar 3*ip w w+2*ip w f+opar 3*ip f f := by
    refine (div_nonneg ((ipn _).trans_eq (ipq (-opar 3) wr hf.rapid)) dp.le).trans_eq ?_; field_simp; /-> ⊢ ip w w - -(2 * opar 3 * ip w f) + opar 3 ^ 2 * ip f f = ip w w + 2 * opar 3 * ip w f + opar 3 ^ 2 * ip f f -/ ring
  unfold MM; simp only [hc, quad_sub, quad_mul]
  --> ⊢ ((((2 * quad nF WW fun i => c i) - quad nF (fun i j => FHT i (nF + j)) fun i => c i) - quad nF (fun i j => ∑ g ∈ range 60, GA g i * GA g j) fun i => c i) - 1 / opar 3 * quad nF RES fun i => c i) ≤ Qz 2 f f + opar 3 * ip f f
  rw [e1,e2] at A; rw [e3,e4] at B; /-> A : 0 ≤ -1 * (-1 * quad nF (fun i j => FHT i (nF + j)) c + …) + … + quad nF (fun i j => ∑ g ∈ range 60, GA g i * GA g j) c;  B : 0 ≤ 1 / opar 3 * quad nF RES c + 2 * (∑ i ∈ range nF, c i * ip (Hf 2 (nF + i)) f - quad nF WW c) + opar 3 * ip f f -/ linarith
end
end

-- Module Sos
def Sos.Facts : Prop :=
  (∀ «w» : ℕ, «w» < (3 : ℕ) → ((∀ «b» : ℕ, «b» < (4 : ℕ) → (Numerics.psd (Numerics.«zsiz» «b») fun «k» «l» : ℕ => (Numerics.«ZI» «w» (Numerics.«zinv» «b» «k») (Numerics.«zinv» «b» «l»)))) ∧ ((∀ «i» : ℕ, «i» < (Numerics.«nP» * Numerics.«nP») → (((Numerics.«zblk» «i») < (4 : … (the rest restates the numerics in Lean)
section
noncomputable section
open QM Numerics Finset
open SpinOrbitals (δ)
namespace SO
def md (s p : ℕ) := 2*p+s
variable (m : SpinOrbitals (· % 2) (spinCount 6 3))
def g1 (p q : ℕ) := ∑ s ∈ range 2, m.γ (md s p) (md s q)
def g2 (p q r s : ℕ) := ∑ a ∈ range 2, ∑ b ∈ range 2, m.Γ (md a p) (md b q) (md a r) (md b s)
lemma dss (s p q) : δ (md s p) (md s q) = kd p q := by simp [δ,md,kd]
lemma d01 (p q) : δ (md 0 p) (md 1 q) = 0 := if_neg (by unfold md; /-> ⊢ ¬2 * p + 0 = 2 * q + 1 -/ omega)
lemma d10 (p q) : δ (md 1 p) (md 0 q) = 0 := if_neg (by unfold md; omega)
lemma s2 {M} [AddCommMonoid M] (f : ℕ → M) : ∑ s ∈ range 2, f s = f 0+f 1 := by simp [sum_range_succ]
lemma m0 (p) : md 0 p % 2 = 0 := by unfold md; /-> ⊢ (2 * p + 0) % 2 = 0 -/ omega
lemma m1 (p) : md 1 p % 2 = 1 := by unfold md; omega
def S2 (f : ℕ → ℕ → ℝ) := ∑ p ∈ range nP, ∑ q ∈ range nP, f p q
def S4 (f : ℕ → ℕ → ℕ → ℕ → ℝ) := ∑ p ∈ range nP, ∑ q ∈ range nP, ∑ r ∈ range nP, ∑ s ∈ range nP, f p q r s
lemma w1 (f) : S4 f = S4 fun p q r s => f q p r s := sum_comm
lemma w2 (f) : S4 f = S4 fun p q r s => f p r q s := sum_congr rfl fun _ _ => sum_comm
lemma w3 (f) : S4 f = S4 fun p q r s => f p q s r := sum_congr rfl fun _ _ => sum_congr rfl fun _ _ => sum_comm
lemma S4a (f g : ℕ → ℕ → ℕ → ℕ → ℝ) : S4 (fun p q r s => f p q r s+g p q r s) = S4 f+S4 g := by simp only [S4,sum_add_distrib]
lemma S4s (f g : ℕ → ℕ → ℕ → ℕ → ℝ) : S4 (fun p q r s => f p q r s-g p q r s) = S4 f-S4 g := by simp only [S4,sum_sub_distrib]
lemma S4m (c) (f : ℕ → ℕ → ℕ → ℕ → ℝ) : S4 (fun p q r s => c*f p q r s) = c*S4 f := by simp only [S4,mul_sum]
lemma S2a (f g : ℕ → ℕ → ℝ) : S2 (fun p q => f p q+g p q) = S2 f+S2 g := by simp only [S2,sum_add_distrib]
lemma S2s (f g : ℕ → ℕ → ℝ) : S2 (fun p q => f p q-g p q) = S2 f-S2 g := by simp only [S2,sum_sub_distrib]
lemma S2m (c) (f : ℕ → ℕ → ℝ) : S2 (fun p q => c*f p q) = c*S2 f := by simp only [S2,mul_sum]
lemma pos4 (F : Sos.Facts) (w) (hw : w<3) (u : ℕ → ℕ → Fock) : 0 ≤ S4 fun p q r s => ZZ w p q r s * inner ℝ (u p q) (u r s) := by
  obtain ⟨A,B,C⟩ := F.1 w hw
  --> A : ∀ b < 4, psd (zsiz b) fun k l => ZI w (zinv b k) (zinv b l)
  --> B : ∀ i < nP * nP, zblk i < 4 ∧ zplc i < zsiz (zblk i) ∧ zinv (zblk i) (zplc i) = i
  --> C : ∀ i < nP * nP, ∀ j < nP * nP, zblk i = zblk j ∨ ZI w i j = 0
  have P : psd (nP*nP) (ZI w) := psd_congr (psd_of_blocks A zblk zplc fun i h => ⟨(B i h).1, (B i h).2.1⟩) fun i hi j hj => by
    --> i : ℕ;  hi : i < nP * nP;  j : ℕ;  hj : j < nP * nP
    --> ⊢ (if zblk i = zblk j then ZI w (zinv (zblk i) (zplc i)) (zinv (zblk i) (zplc j)) else 0) = ZI w i j
    split_ifs with h
    --> h : zblk i = zblk j  ⊢ ZI w (zinv (zblk i) (zplc i)) (zinv (zblk i) (zplc j)) = ZI w i j
    · rw [(B i hi).2.2, h, (B j hj).2.2]
    --> h : ¬zblk i = zblk j  ⊢ 0 = ZI w i j
    · exact ((C i hi j hj).resolve_left h).symm
  unfold ZI at P
  --> P : psd (nP * nP) fun i j => ZZ w (i / nP) (i % nP) (j / nP) (j % nP)
  have := Fock.sum_inner_nonneg P fun i => u (i/nP) (i%nP)
  --> this : 0 ≤ ∑ i ∈ range (nP * nP), ∑ j ∈ range (nP * nP), ZZ w (i / nP) (i % nP) (j / nP) (j % nP) * inner ℝ (u (i / nP) (i % nP)) (u (j / nP) (j % nP))
  unfold S4
  --> ⊢ 0 ≤ ∑ p ∈ range nP, ∑ q ∈ range nP, ∑ r ∈ range nP, ∑ s ∈ range nP, (fun p q r s => …) p q r s
  rw [← sum_range_div_mod]
  --> ⊢ 0 ≤ ∑ p ∈ range (nP * nP), ∑ r ∈ range nP, ∑ s ∈ range nP, … (p / nP) (p % nP) r s
  exact this.trans_eq (sum_congr rfl fun i _ => by rw [← sum_range_div_mod])
lemma Gx (p q r s) : inner ℝ (m.c q (m.a p m.Ψ)) (m.c s (m.a r m.Ψ)) = δ q s * m.γ p r + m.Γ p s q r := by
  rw [m.G, m.Γ_swap_right p s r q]; /-> ⊢ δ q s * m.γ p r - -m.Γ p s q r = δ q s * m.γ p r + m.Γ p s q r -/ ring
lemma g2s (p q r s) : g2 m p q r s = g2 m q p s r := by
  unfold g2; rw [sum_comm]; refine sum_congr rfl fun _ _ => sum_congr rfl fun _ _ => ?_
  --> x✝² : x✝³ ∈ range 2;  x✝ : x✝¹ ∈ range 2
  --> ⊢ m.Γ (md x✝¹ p) (md x✝³ q) (md x✝¹ r) (md x✝³ s) = m.Γ (md x✝³ q) (md x✝¹ p) (md x✝³ s) (md x✝¹ r)
  rw [m.Γ_swap_right, m.Γ_swap_left, neg_neg]
lemma cQ (F : Sos.Facts) : 0 ≤ S4 fun p q r s => ZZ 0 p q r s * (4*(kd p r*kd q s)-2*(kd p s*kd q r)-2*(kd p r*g1 m q s)-2*(kd q s*g1 m p r)+kd p s*g1 m q r+kd q r*g1 m p s+g2 m p q r s) := by
  have H (a b) := pos4 F 0 (by omega) fun p q => m.c (md a p) (m.c (md b q) m.Ψ)
  --> H : ∀ (a b : ℕ), 0 ≤ S4 fun p q r s => ZZ 0 p q r s * inner ℝ ((m.c (md a p)) ((m.c (md b q)) m.Ψ)) ((m.c (md a r)) ((m.c (md b s)) m.Ψ))
  refine (add_nonneg (add_nonneg (H 0 0) (H 0 1)) (add_nonneg (H 1 0) (H 1 1))).trans_eq ?_
  simp only [← S4a]; congr 1; ext p q r s
  --> p q r s : ℕ
  --> ⊢ ZZ 0 p q r s * inner ℝ ((m.c (md 0 p)) ((m.c (md 0 q)) m.Ψ)) ((m.c (md 0 r)) ((m.c (md 0 s)) m.Ψ)) + ZZ 0 p q r s * inner ℝ ((m.c (md 0 p)) ((m.c (md 1 q)) m.Ψ)) ((m.c (md 0 r)) ((m.c (md 1 s)) m.Ψ)) + (ZZ 0 p q r s * inner ℝ ((m.c (md 1 p)) ((m.c (md 0 q)) m.Ψ)) ((m.c (md 1 r)) ((m.c (md 0 s)) m.Ψ)) + ZZ 0 p q r s * inner ℝ ((m.c (md 1 p)) ((m.c (md 1 q)) m.Ψ)) ((m.c (md 1 r)) ((m.c (md 1 s)) m.Ψ))) = …
  simp only [m.Q, g1, g2, s2, dss, d01, d10, m.γ_comm (md _ s), m.γ_comm (md _ r), m.Γ_comm (md _ r)]; ring
lemma cS (F : Sos.Facts) : 0 ≤ S4 fun p q r s => ZZ 1 p q r s * (kd q s*g1 m p r+g2 m p s q r - Zone 2 r s*g1 m p q - Zone 2 p q*g1 m r s + Zone 2 p q*Zone 2 r s) := by
  refine (pos4 F 1 (by omega) fun p q => m.c (md 0 q) (m.a (md 0 p) m.Ψ)+m.c (md 1 q) (m.a (md 1 p) m.Ψ) - Zone 2 p q • m.Ψ).trans_eq ?_
  --> ⊢ (S4 fun p q r s => ZZ 1 p q r s * inner ℝ ((m.c (md 0 q)) ((m.a (md 0 p)) m.Ψ) + (m.c (md 1 q)) ((m.a (md 1 p)) m.Ψ) - Zone 2 p q • m.Ψ) ((m.c (md 0 s)) ((m.a (md 0 r)) m.Ψ) + (m.c (md 1 s)) ((m.a (md 1 r)) m.Ψ) - Zone 2 r s • m.Ψ)) = …
  have a (p q) : inner ℝ (m.c q (m.a p m.Ψ)) m.Ψ = m.γ p q := m.adjoint ..
  have b (p q) : inner ℝ m.Ψ (m.c q (m.a p m.Ψ)) = m.γ p q := by rw [real_inner_comm, a]
  congr 1; ext p q r s
  --> p q r s : ℕ
  --> ⊢ ZZ 1 p q r s * inner ℝ ((m.c (md 0 q)) ((m.a (md 0 p)) m.Ψ) + (m.c (md 1 q)) ((m.a (md 1 p)) m.Ψ) - Zone 2 p q • m.Ψ) ((m.c (md 0 s)) ((m.a (md 0 r)) m.Ψ) + (m.c (md 1 s)) ((m.a (md 1 r)) m.Ψ) - Zone 2 r s • m.Ψ) = ZZ 1 p q r s * (kd q s * g1 m p r + g2 m p s q r - Zone 2 r s * g1 m p q - Zone 2 p q * g1 m r s + Zone 2 p q * Zone 2 r s)
  simp only [inner_add_left, inner_add_right, inner_sub_left, inner_sub_right, real_inner_smul_left, real_inner_smul_right, a, b, Gx, m.normal, g1, g2, s2, dss, d01, d10]; ring
lemma cT (F : Sos.Facts) : 0 ≤ S4 fun p q r s => ZZ 2 p q r s * (3*(kd q s*g1 m p r)-2*g2 m p s r q-g2 m p s q r) := by
  have H (a b) := pos4 F 2 (by omega) fun p q => m.c (md a q) (m.a (md b p) m.Ψ)
  --> H : ∀ (a b : ℕ), 0 ≤ S4 fun p q r s => ZZ 2 p q r s * inner ℝ ((m.c (md a q)) ((m.a (md b p)) m.Ψ)) ((m.c (md a s)) ((m.a (md b r)) m.Ψ))
  refine (add_nonneg (mul_nonneg zero_le_two (add_nonneg (H 0 1) (H 1 0))) (pos4 F 2 (by omega) fun p q => m.c (md 0 q) (m.a (md 0 p) m.Ψ)-m.c (md 1 q) (m.a (md 1 p) m.Ψ))).trans_eq ?_
  simp only [← S4a, ← S4m]; congr 1; ext p q r s
  --> p q r s : ℕ
  --> ⊢ 2 * (ZZ 2 p q r s * inner ℝ ((m.c (md 0 q)) ((m.a (md 1 p)) m.Ψ)) ((m.c (md 0 s)) ((m.a (md 1 r)) m.Ψ)) + ZZ 2 p q r s * inner ℝ ((m.c (md 1 q)) ((m.a (md 0 p)) m.Ψ)) ((m.c (md 1 s)) ((m.a (md 0 r)) m.Ψ))) + ZZ 2 p q r s * inner ℝ ((m.c (md 0 q)) ((m.a (md 0 p)) m.Ψ) - (m.c (md 1 q)) ((m.a (md 1 p)) m.Ψ)) ((m.c (md 0 s)) ((m.a (md 0 r)) m.Ψ) - (m.c (md 1 s)) ((m.a (md 1 r)) m.Ψ)) = …
  simp only [inner_sub_left, inner_sub_right, Gx, g1, g2, s2, dss, d01, d10, m.Γ_swap_right _ _ (md _ r) (md _ q)]; ring
lemma mdi (s) : Function.Injective (md s) := fun a b h => by unfold md at h; omega
lemma mdI {s} (h : s<2) : ∀ r ∈ (range nP).image (md s), r%2=s := by
  intro r hr; obtain ⟨p,_,rfl⟩ := mem_image.1 hr; unfold md; /-> p : ℕ;  left✝ : p ∈ range nP;  hr : md s p ∈ image (md s) (range nP)  ⊢ (2 * p + s) % 2 = s -/ omega
lemma out (v : ℕ → Fock) (k : ℝ) (h : ∀ i, m.total 0 (v i)+m.total 1 (v i) = k • v i) : psd nP fun i j => k*inner ℝ (v i) (v j) - ∑ r ∈ range nP, ∑ s ∈ range 2, inner ℝ (m.a (md s r) (v i)) (m.a (md s r) (v j)) := by
  refine psd_congr (psd_add (m.psd_outside 0 (mdI (by omega)) nP v) (m.psd_outside 1 (mdI (by omega)) nP v)) fun i _ j _ => ?_
  --> i : ℕ;  x✝¹ : i < nP;  j : ℕ;  x✝ : j < nP
  --> ⊢ inner ℝ (v i) ((m.total 0) (v j)) - ∑ r ∈ image (md 0) (range nP), inner ℝ ((m.a r) (v i)) ((m.a r) (v j)) + (inner ℝ (v i) ((m.total 1) (v j)) - ∑ r ∈ image (md 1) (range nP), inner ℝ ((m.a r) (v i)) ((m.a r) (v j))) = …
  simp only [sum_image (mdi _).injOn, s2, sum_add_distrib]
  --> ⊢ inner ℝ (v i) ((m.total 0) (v j)) - ∑ x ∈ range nP, inner ℝ ((m.a (md 0 x)) (v i)) ((m.a (md 0 x)) (v j)) + (inner ℝ (v i) ((m.total 1) (v j)) - ∑ x ∈ range nP, inner ℝ ((m.a (md 1 x)) (v i)) ((m.a (md 1 x)) (v j))) = k * inner ℝ (v i) (v j) - (∑ x ∈ range nP, inner ℝ ((m.a (md 0 x)) (v i)) ((m.a (md 0 x)) (v j)) + ∑ x ∈ range nP, inner ℝ ((m.a (md 1 x)) (v i)) ((m.a (md 1 x)) (v j)))
  rw [← real_inner_smul_right, ← h, inner_add_right]; /-> ⊢ … = inner ℝ (v i) ((m.total 0) (v j)) + inner ℝ (v i) ((m.total 1) (v j)) - … -/ ring
lemma pos2 (F : Sos.Facts) (w) (hw : w<2) {A} (h : psd nP A) : 0 ≤ S2 fun p q => Zone w p q * A p q := by
  simpa only [S2, mul_comm] using psd_trace h (F.2.1 w hw).1 (F.2.1 w hw).2.2
lemma c1 : psd nP fun p q => 5*g1 m p q - ∑ r ∈ range nP, g2 m p r q r := by
  have H (s) := out m (fun p => m.a (md s p) m.Ψ) 5 fun p => by
    --> s p : ℕ
    --> ⊢ (m.total 0) ((m.a (md s p)) m.Ψ) + (m.total 1) ((m.a (md s p)) m.Ψ) = 5 • (m.a (md s p)) m.Ψ
    rcases Nat.mod_two_eq_zero_or_one (md s p) with h|h <;> simp [m.total_a, m.total_Ψ, h, δ, spinCount] <;> module
  --> H : ∀ (s : ℕ), psd nP fun i j => 5 * inner ℝ ((m.a (md s i)) m.Ψ) ((m.a (md s j)) m.Ψ) - ∑ r ∈ range nP, ∑ s_1 ∈ range 2, inner ℝ ((m.a (md s_1 r)) ((m.a (md s i)) m.Ψ)) ((m.a (md s_1 r)) ((m.a (md s j)) m.Ψ))
  refine psd_congr (psd_add (H 0) (H 1)) fun p _ q _ => ?_
  --> p : ℕ;  x✝¹ : p < nP;  q : ℕ;  x✝ : q < nP
  --> ⊢ 5 * inner ℝ ((m.a (md 0 p)) m.Ψ) ((m.a (md 0 q)) m.Ψ) - ∑ r ∈ range nP, ∑ s ∈ range 2, inner ℝ ((m.a (md s r)) ((m.a (md 0 p)) m.Ψ)) ((m.a (md s r)) ((m.a (md 0 q)) m.Ψ)) + (5 * inner ℝ ((m.a (md 1 p)) m.Ψ) ((m.a (md 1 q)) m.Ψ) - ∑ r ∈ range nP, ∑ s ∈ range 2, inner ℝ ((m.a (md s r)) ((m.a (md 1 p)) m.Ψ)) ((m.a (md s r)) ((m.a (md 1 q)) m.Ψ))) = …
  simp only [g1,g2,s2,sum_add_distrib,SpinOrbitals.γ,SpinOrbitals.Γ]; ring
lemma c2 : psd nP fun p q => (12-2*∑ r ∈ range nP, g1 m r r)*kd p q - (5*g1 m p q - ∑ r ∈ range nP, g2 m p r q r) := by
  have H (s) := out m (fun p => m.c (md s p) m.Ψ) 7 fun p => by
    --> s p : ℕ
    --> ⊢ (m.total 0) ((m.c (md s p)) m.Ψ) + (m.total 1) ((m.c (md s p)) m.Ψ) = 7 • (m.c (md s p)) m.Ψ
    rcases Nat.mod_two_eq_zero_or_one (md s p) with h|h <;> simp [m.total_c, m.total_Ψ, h, δ, spinCount] <;> module
  --> H : ∀ (s : ℕ), psd nP fun i j => 7 * inner ℝ ((m.c (md s i)) m.Ψ) ((m.c (md s j)) m.Ψ) - ∑ r ∈ range nP, ∑ s_1 ∈ range 2, inner ℝ ((m.a (md s_1 r)) ((m.c (md s i)) m.Ψ)) ((m.a (md s_1 r)) ((m.c (md s j)) m.Ψ))
  have a (p q) : inner ℝ (m.c q (m.a p m.Ψ)) m.Ψ = m.γ p q := m.adjoint ..
  have b (p q) : inner ℝ m.Ψ (m.c q (m.a p m.Ψ)) = m.γ p q := by rw [real_inner_comm, a]
  have c (p q) : inner ℝ (m.c p m.Ψ) (m.c q m.Ψ) = δ p q - m.γ p q := by rw [m.inner_c, m.normal, m.γ_comm, mul_one]; /-> ⊢ δ p q - inner ℝ ((m.a q) m.Ψ) ((m.a p) m.Ψ) = δ p q - m.γ q p -/ rfl
  have d (p q r) : inner ℝ (m.a r (m.c p m.Ψ)) (m.a r (m.c q m.Ψ)) = δ r p * (δ r q - m.γ p q) - δ r q * m.γ p q + δ p q*m.γ r r - m.Γ p r q r := by
    simp only [m.ac, inner_sub_left, inner_sub_right, real_inner_smul_left, real_inner_smul_right, a, b, m.normal, m.G]
    --> ⊢ δ r q * (δ r p * 1) - δ r q * m.γ r p - (δ r p * m.γ r q - (δ p q * m.γ r r - m.Γ r q r p)) = …
    rw [m.Γ_swap_left r q, m.Γ_swap_right q r, m.Γ_comm q r, m.γ_comm r p]
    --> ⊢ δ r q * (δ r p * 1) - δ r q * m.γ p r - (δ r p * m.γ r q - (δ p q * m.γ r r - - -m.Γ p r q r)) = …
    unfold δ; /-> ⊢ (if r = q then 1 else 0) * ((if r = p then 1 else 0) * 1) - (if r = q then 1 else 0) * m.γ p r - ((if r = p then 1 else 0) * m.γ r q - ((if p = q then 1 else 0) * m.γ r r - - -m.Γ p r q r)) = (if r = p then 1 else 0) * ((if r = q then 1 else 0) - m.γ p q) - (if r = q then 1 else 0) * m.γ p q + (if p = q then 1 else 0) * m.γ r r - m.Γ p r q r -/ split_ifs <;> subst_vars <;> first | contradiction | ring
  refine psd_congr (psd_add (H 0) (H 1)) fun p hp q hq => ?_
  --> p : ℕ;  hp : p < nP;  q : ℕ;  hq : q < nP
  --> ⊢ 7 * inner ℝ ((m.c (md 0 p)) m.Ψ) ((m.c (md 0 q)) m.Ψ) - ∑ r ∈ range nP, ∑ s ∈ range 2, inner ℝ ((m.a (md s r)) ((m.c (md 0 p)) m.Ψ)) ((m.a (md s r)) ((m.c (md 0 q)) m.Ψ)) + (7 * inner ℝ ((m.c (md 1 p)) m.Ψ) ((m.c (md 1 q)) m.Ψ) - ∑ r ∈ range nP, ∑ s ∈ range 2, inner ℝ ((m.a (md s r)) ((m.c (md 1 p)) m.Ψ)) ((m.a (md s r)) ((m.c (md 1 q)) m.Ψ))) = …
  simp only [c,d,g1,g2,s2,dss,d01,d10,sum_add_distrib,sum_sub_distrib,← mul_sum]
  simp only [kd,Nat.cast_ite,Nat.cast_one,Nat.cast_zero,ite_mul,sum_ite_eq',zero_mul,mem_range,hp,hq,if_true]; split_ifs <;> ring
lemma cN : ∑ r ∈ range nP, g1 m r r ≤ 6 := by
  have a := m.trace_le 0 (mdI (by omega)); have b := m.trace_le 1 (mdI (by omega))
  --> a : ∑ r ∈ image (md 0) (range nP), m.γ r r ≤ ↑(spinCount 6 3 0)
  --> b : ∑ r ∈ image (md 1) (range nP), m.γ r r ≤ ↑(spinCount 6 3 1)
  simp only [sum_image (mdi _).injOn] at a b
  --> a : ∑ x ∈ range nP, m.γ (md 0 x) (md 0 x) ≤ ↑(spinCount 6 3 0)
  --> b : ∑ x ∈ range nP, m.γ (md 1 x) (md 1 x) ≤ ↑(spinCount 6 3 1)
  norm_num [spinCount] at a b
  --> a : ∑ x ∈ range nP, m.γ (md 0 x) (md 0 x) ≤ 3;  b : ∑ x ∈ range nP, m.γ (md 1 x) (md 1 x) ≤ 3
  simp only [g1,s2,sum_add_distrib]; /-> ⊢ ∑ x ∈ range nP, m.γ (md 0 x) (md 0 x) + ∑ x ∈ range nP, m.γ (md 1 x) (md 1 x) ≤ 6 -/ linarith
def nrm (u : Fock) : ℝ := inner ℝ u u
lemma intg (n : ℕ) (k : ℤ) (u : Fock) : 0 ≤ k*(k+1)*nrm u - 2*k*∑ p ∈ range n, nrm (m.a p u) + ∑ p ∈ range n, ∑ q ∈ range n, nrm (m.a q (m.a p u)) := by
  induction n generalizing k u with
  | zero =>
    --> ⊢ 0 ≤ ↑k * (↑k + 1) * nrm u - 2 * ↑k * ∑ p ∈ range 0, nrm ((m.a p) u) + ∑ p ∈ range 0, ∑ q ∈ range 0, nrm ((m.a q) ((m.a p) u))
    have : 0 ≤ k*(k+1) := by rcases le_or_gt 0 k with h|h <;> nlinarith
    simpa using mul_nonneg (show (0:ℝ) ≤ k*(k+1) by exact_mod_cast this) (show 0 ≤ nrm u from real_inner_self_nonneg)
  | succ n ih =>
    --> ih : ∀ (k : ℤ) (u : Fock), 0 ≤ ↑k * (↑k + 1) * nrm u - 2 * ↑k * ∑ p ∈ range n, nrm ((m.a p) u) + ∑ p ∈ range n, ∑ q ∈ range n, nrm ((m.a q) ((m.a p) u))
    --> ⊢ 0 ≤ ↑k * (↑k + 1) * nrm u - 2 * ↑k * ∑ p ∈ range (n + 1), nrm ((m.a p) u) + ∑ p ∈ range (n + 1), ∑ q ∈ range (n + 1), nrm ((m.a q) ((m.a p) u))
    have A := ih (k-1) (m.a n u); have B := ih k (m.c n u)
    --> A : 0 ≤ ↑(k - 1) * (↑(k - 1) + 1) * nrm ((m.a n) u) - 2 * ↑(k - 1) * ∑ p ∈ range n, nrm ((m.a p) ((m.a n) u)) + ∑ p ∈ range n, ∑ q ∈ range n, nrm ((m.a q) ((m.a p) ((m.a n) u)))
    --> B : 0 ≤ ↑k * (↑k + 1) * nrm ((m.c n) u) - 2 * ↑k * ∑ p ∈ range n, nrm ((m.a p) ((m.c n) u)) + ∑ p ∈ range n, ∑ q ∈ range n, nrm ((m.a q) ((m.a p) ((m.c n) u)))
    have ng (u) : nrm (-u) = nrm u := inner_neg_neg _ _
    have c (u) : nrm (m.c n u) = nrm u - nrm (m.a n u) := by simp only [nrm, m.inner_c, δ, if_true, one_mul]
    have z : nrm (m.a n (m.a n u)) = 0 := by
      have := congrArg (inner ℝ (m.a n (m.a n u))) (m.aa n n u); rw [inner_neg_right] at this; unfold nrm; /-> this : inner ℝ ((m.a n) ((m.a n) u)) ((m.a n) ((m.a n) u)) = -inner ℝ ((m.a n) ((m.a n) u)) ((m.a n) ((m.a n) u))  ⊢ inner ℝ ((m.a n) ((m.a n) u)) ((m.a n) ((m.a n) u)) = 0 -/ linarith
    have e (p : Fin n) (u) : m.a p (m.c n u) = -m.c n (m.a p u) := by simp [m.ac, δ, p.2.ne]
    have f (p : Fin n) (u) := m.aa p n u
    --> f : ∀ (p : Fin n) (u : Fock), (m.a ↑p) ((m.a n) u) = -(m.a n) ((m.a ↑p) u)
    simp only [sum_range_succ, sum_add_distrib, z]
    --> ⊢ 0 ≤ ↑k * (↑k + 1) * nrm u - 2 * ↑k * (∑ p ∈ range n, nrm ((m.a p) u) + nrm ((m.a n) u)) + (∑ x ∈ range n, ∑ q ∈ range n, nrm ((m.a q) ((m.a x) u)) + ∑ q ∈ range n, nrm ((m.a q) ((m.a n) u)) + (∑ x ∈ range n, nrm ((m.a n) ((m.a x) u)) + 0))
    simp only [sum_range, e, f, map_neg, ng, c, sum_sub_distrib] at A B ⊢
    --> A : 0 ≤ … - 2 * ↑(k - 1) * ∑ x, nrm ((m.a n) ((m.a ↑x) u)) + ∑ x, ∑ x_1, nrm ((m.a n) ((m.a ↑x_1) ((m.a ↑x) u)))
    --> B : 0 ≤ ↑k * (↑k + 1) * (nrm u - nrm ((m.a n) u)) - 2 * ↑k * (∑ x, nrm ((m.a ↑x) u) - ∑ x, nrm ((m.a n) ((m.a ↑x) u))) + (∑ x, ∑ x_1, nrm ((m.a ↑x_1) ((m.a ↑x) u)) - ∑ x, ∑ x_1, nrm ((m.a n) ((m.a ↑x_1) ((m.a ↑x) u))))
    --> ⊢ 0 ≤ ↑k * (↑k + 1) * nrm u - 2 * ↑k * (∑ i, nrm ((m.a ↑i) u) + nrm ((m.a n) u)) + (∑ i, ∑ i_1, nrm ((m.a ↑i_1) ((m.a ↑i) u)) + ∑ x, nrm ((m.a n) ((m.a ↑x) u)) + (∑ x, nrm ((m.a n) ((m.a ↑x) u)) + 0))
    push_cast at A; /-> A : 0 ≤ (↑k - 1) * (↑k - 1 + 1) * nrm ((m.a n) u) - 2 * (↑k - 1) * ∑ x, nrm ((m.a n) ((m.a ↑x) u)) + … -/ linarith
lemma cI : 0 ≤ 30 - 10*∑ r ∈ range nP, g1 m r r + S2 fun p q => g2 m p q p q := by
  have s (f : ℕ → ℝ) (n) : ∑ p ∈ range (2*n), f p = ∑ p ∈ range n, (f (md 0 p)+f (md 1 p)) := by
    induction n with
    --> ⊢ ∑ p ∈ range (2 * 0), f p = ∑ p ∈ range 0, (f (md 0 p) + f (md 1 p))
    | zero => simp
    --> ih : ∑ p ∈ range (2 * n), f p = ∑ p ∈ range n, (f (md 0 p) + f (md 1 p))
    --> ⊢ ∑ p ∈ range (2 * (n + 1)), f p = ∑ p ∈ range (n + 1), (f (md 0 p) + f (md 1 p))
    | succ n ih => simp [mul_add, sum_range_succ, ih, md, add_assoc]
  have := intg m (2*nP) 5 m.Ψ
  --> this : 0 ≤ ↑5 * (↑5 + 1) * nrm m.Ψ - 2 * ↑5 * ∑ p ∈ range (2 * nP), nrm ((m.a p) m.Ψ) + ∑ p ∈ range (2 * nP), ∑ q ∈ range (2 * nP), nrm ((m.a q) ((m.a p) m.Ψ))
  simp only [s, nrm, m.normal, sum_add_distrib, S2, g1, g2, s2, SpinOrbitals.γ, SpinOrbitals.Γ] at this ⊢
  push_cast at this; linarith
lemma kdf (p q : Fin nP) : kd p q = if p = q then 1 else 0 := by simp [kd, Fin.ext_iff]
macro "kds" : tactic => `(tactic| simp [S4, S2, sum_range, kdf, sum_mul, mul_sum, mul_assoc])
theorem sos (F : Sos.Facts) : 0 ≤ sosC + S2 (fun p q => sosH p q * g1 m p q) + S4 fun p q r s => sosV p q r s * g2 m p q r s := by
  have Q := cQ m F; have S := cS m F; have T := cT m F
  --> Q : 0 ≤ S4 fun p q r s => ZZ 0 p q r s * (4 * (kd p r * kd q s) - 2 * (kd p s * kd q r) - 2 * (kd p r * g1 m q s) - 2 * (kd q s * g1 m p r) + kd p s * g1 m q r + kd q r * g1 m p s + g2 m p q r s)
  --> S : 0 ≤ S4 fun p q r s => ZZ 1 p q r s * (kd q s * g1 m p r + g2 m p s q r - Zone 2 r s * g1 m p q - Zone 2 p q * g1 m r s + Zone 2 p q * Zone 2 r s)
  --> T : 0 ≤ S4 fun p q r s => ZZ 2 p q r s * (3 * (kd q s * g1 m p r) - 2 * g2 m p s r q - g2 m p s q r)
  have A := pos2 F 0 (by omega) (c1 m); have B := pos2 F 1 (by omega) (c2 m)
  --> A : 0 ≤ S2 fun p q => Zone 0 p q * (5 * g1 m p q - ∑ r ∈ range nP, g2 m p r q r)
  --> B : 0 ≤ S2 fun p q => Zone 1 p q * ((12 - 2 * ∑ r ∈ range nP, g1 m r r) * kd p q - (5 * g1 m p q - ∑ r ∈ range nP, g2 m p r q r))
  have I := mul_nonneg (F.2.1 0 (by omega)).2.1 (cI m)
  --> I : 0 ≤ Zsc 0 * (30 - 10 * ∑ r ∈ range nP, g1 m r r + S2 fun p q => g2 m p q p q)
  have N := mul_nonneg (F.2.1 1 (by omega)).2.1 (sub_nonneg.2 (cN m))
  --> N : 0 ≤ Zsc 1 * (6 - ∑ r ∈ range nP, g1 m r r)
  generalize g1 m = g at *; generalize g2 m = G at *
  --> g : ℕ → ℕ → ℝ;  N : 0 ≤ Zsc 1 * (6 - ∑ r ∈ range nP, g r r);  G : ℕ → ℕ → ℕ → ℕ → ℝ
  --> Q : 0 ≤ S4 fun p q r s => ZZ 0 p q r s * (… - 2 * (kd p r * g q s) - 2 * (kd q s * g p r) + kd p s * g q r + kd q r * g p s + G p q r s)
  --> S : 0 ≤ S4 fun p q r s => ZZ 1 p q r s * (kd q s * g p r + G p s q r - Zone 2 r s * g p q - Zone 2 p q * g r s + Zone 2 p q * Zone 2 r s)
  --> T : 0 ≤ S4 fun p q r s => ZZ 2 p q r s * (3 * (kd q s * g p r) - 2 * G p s r q - G p s q r)
  --> A : 0 ≤ S2 fun p q => Zone 0 p q * (5 * g p q - ∑ r ∈ range nP, G p r q r)
  --> B : 0 ≤ S2 fun p q => Zone 1 p q * ((12 - 2 * ∑ r ∈ range nP, g r r) * kd p q - (5 * g p q - ∑ r ∈ range nP, G p r q r))
  --> I : 0 ≤ Zsc 0 * (30 - 10 * ∑ r ∈ range nP, g r r + S2 fun p q => G p q p q)
  --> ⊢ 0 ≤ (sosC + S2 fun p q => sosH p q * g p q) + S4 fun p q r s => sosV p q r s * G p q r s
  generalize ht : ∑ r ∈ range nP, g r r = t at *
  --> t : ℝ;  ht : ∑ r ∈ range nP, g r r = t;  N : 0 ≤ Zsc 1 * (6 - t)
  --> B : 0 ≤ S2 fun p q => Zone 1 p q * ((12 - 2 * t) * kd p q - (5 * g p q - ∑ r ∈ range nP, G p r q r))
  --> I : 0 ≤ Zsc 0 * (30 - 10 * t + S2 fun p q => G p q p q)
  have e1 (w) : S4 (fun p q r s => ZZ w p q r s*(kd q s*g p r)) = S2 fun p q => (∑ r ∈ range nP, ZZ w p r q r)*g p q := by rw [w2]; /-> ⊢ (S4 fun p q r s => ZZ w p r q s * (kd r s * g p q)) = S2 fun p q => (∑ r ∈ range nP, ZZ w p r q r) * g p q -/ kds
  have e2 : S4 (fun p q r s => ZZ 0 p q r s*(kd p r*g q s)) = S2 fun p q => (∑ r ∈ range nP, ZZ 0 r p r q)*g p q := by rw [w1,w3,w2]; /-> ⊢ (S4 fun p q r s => ZZ 0 r p s q * (kd r s * g p q)) = S2 fun p q => (∑ r ∈ range nP, ZZ 0 r p r q) * g p q -/ kds
  have e3 : S4 (fun p q r s => ZZ 0 p q r s*(kd p s*g q r)) = S2 fun p q => (∑ r ∈ range nP, ZZ 0 r p q r)*g p q := by rw [w1,w2]; /-> ⊢ (S4 fun p q r s => ZZ 0 r p q s * (kd r s * g p q)) = S2 fun p q => (∑ r ∈ range nP, ZZ 0 r p q r) * g p q -/ kds
  have e4 : S4 (fun p q r s => ZZ 0 p q r s*(kd q r*g p s)) = S2 fun p q => (∑ r ∈ range nP, ZZ 0 p r r q)*g p q := by rw [w3,w2]; /-> ⊢ (S4 fun p q r s => ZZ 0 p r s q * (kd r s * g p q)) = S2 fun p q => (∑ r ∈ range nP, ZZ 0 p r r q) * g p q -/ kds
  have e5 : S4 (fun p q r s => ZZ 0 p q r s*(kd p r*kd q s)) = S2 fun p q => ZZ 0 p q p q := by kds
  have e6 : S4 (fun p q r s => ZZ 0 p q r s*(kd p s*kd q r)) = S2 fun p q => ZZ 0 p q q p := by kds
  have e7 (w) : S4 (fun p q r s => ZZ w p q r s*G p s q r) = S4 fun p q r s => ZZ w p r s q*G p q r s := by rw [w3,w2]
  have e8 : S4 (fun p q r s => ZZ 2 p q r s*G p s r q) = S4 fun p q r s => ZZ 2 p s r q*G p q r s := by rw [w3,w2,w3]
  have e9 : S4 (fun p q r s => ZZ 1 p q r s*(Zone 2 r s*g p q)) = S2 fun p q => (∑ r ∈ range nP, ∑ s ∈ range nP, ZZ 1 p q r s*Zone 2 r s)*g p q := by kds
  have e10 : S4 (fun p q r s => ZZ 1 p q r s*(Zone 2 p q*g r s)) = S2 fun p q => (∑ r ∈ range nP, ∑ s ∈ range nP, ZZ 1 r s p q*Zone 2 r s)*g p q := by rw [w2,w1,w3,w2]; /-> ⊢ (S4 fun p q r s => ZZ 1 r s p q * (Zone 2 r s * g p q)) = … -/ kds
  have e11 (w) : S4 (fun p q r s => kd q s*(Zone w p r*G p q r s)) = S2 fun p q => Zone w p q*∑ r ∈ range nP, G p r q r := by rw [w2]; /-> ⊢ (S4 fun p q r s => kd r s * (Zone w p q * G p r q s)) = S2 fun p q => Zone w p q * ∑ r ∈ range nP, G p r q r -/ kds
  have e12 : S4 (fun p q r s => kd p r*(kd q s*G p q r s)) = S2 fun p q => G p q p q := by kds
  have e13 : S2 (fun p q => kd p q*g p q) = t := by rw [← ht]; /-> ⊢ (S2 fun p q => kd p q * g p q) = ∑ r ∈ range nP, g r r -/ kds
  have e14 : S2 (fun p q => Zone 1 p q*kd p q) = ∑ r ∈ range nP, Zone 1 r r := by kds
  simp only [mul_add, mul_sub, mul_left_comm (ZZ _ _ _ _ _) 2, mul_left_comm (ZZ _ _ _ _ _) 3, mul_left_comm (ZZ _ _ _ _ _) 4, S4a, S4s, S4m, e1,e2,e3,e4,e5,e6,e7,e8,e9,e10] at Q S T
  --> Q : 0 ≤ ((((((4 * S2 fun p q => ZZ 0 p q p q) - 2 * S2 fun p q => ZZ 0 p q q p) - 2 * S2 fun p q => (∑ r ∈ range nP, ZZ 0 r p r q) * g p q) - 2 * S2 fun p q => (∑ r ∈ range nP, ZZ 0 p r q r) * g p q) + S2 fun p q => (∑ r ∈ range nP, ZZ 0 r p q r) * g p q) + S2 fun p q => (∑ r ∈ range nP, ZZ 0 p r r q) * g p q) + S4 fun p q r s => ZZ 0 p q r s * G p q r s
  --> S : 0 ≤ ((((S2 fun p q => (∑ r ∈ range nP, ZZ 1 p r q r) * g p q) + S4 fun p q r s => ZZ 1 p r s q * G p q r s) - S2 fun p q => (∑ r ∈ range nP, ∑ s ∈ range nP, ZZ 1 p q r s * Zone 2 r s) * g p q) - S2 fun p q => (∑ r ∈ range nP, ∑ s ∈ range nP, ZZ 1 r s p q * Zone 2 r s) * g p q) + S4 fun p q r s => ZZ 1 p q r s * (Zone 2 p q * Zone 2 r s)
  --> T : 0 ≤ ((3 * S2 fun p q => (∑ r ∈ range nP, ZZ 2 p r q r) * g p q) - 2 * S4 fun p q r s => ZZ 2 p s r q * G p q r s) - S4 fun p q r s => ZZ 2 p r s q * G p q r s
  simp only [mul_sub, mul_left_comm (Zone _ _ _), S2s, S2m, e14] at A B
  --> A : 0 ≤ (5 * S2 fun p q => Zone 0 p q * g p q) - S2 fun p q => Zone 0 p q * ∑ r ∈ range nP, G p r q r
  --> B : 0 ≤ (12 - 2 * t) * ∑ r ∈ range nP, Zone 1 r r - ((5 * S2 fun p q => Zone 1 p q * g p q) - S2 fun p q => Zone 1 p q * ∑ r ∈ range nP, G p r q r)
  simp only [sosH, sosV, ZC, add_mul, sub_mul, mul_sub, mul_assoc, S4a, S4s, S4m, S2a, S2s, S2m, e11, e12, e13, sosC]
  simp only [S2, S4] at Q S T A B I ⊢
  --> T : 0 ≤ 3 * ∑ x ∈ range nP, ∑ x_1 ∈ range nP, (∑ r ∈ range nP, ZZ 2 x r x_1 r) * g x x_1 - 2 * ∑ x ∈ range nP, ∑ x_1 ∈ range nP, ∑ x_2 ∈ range nP, ∑ x_3 ∈ range nP, ZZ 2 x x_3 x_2 x_1 * G x x_1 x_2 x_3 - ∑ x ∈ range nP, ∑ x_1 ∈ range nP, ∑ x_2 ∈ range nP, ∑ x_3 ∈ range nP, ZZ 2 x x_2 x_3 x_1 * G x x_1 x_2 x_3
  --> A : 0 ≤ 5 * ∑ x ∈ range nP, ∑ x_1 ∈ range nP, Zone 0 x x_1 * g x x_1 - ∑ x ∈ range nP, ∑ x_1 ∈ range nP, Zone 0 x x_1 * ∑ r ∈ range nP, G x r x_1 r
  --> B : 0 ≤ … - (5 * ∑ x ∈ range nP, ∑ x_1 ∈ range nP, Zone 1 x x_1 * g x x_1 - ∑ x ∈ range nP, ∑ x_1 ∈ range nP, Zone 1 x x_1 * ∑ r ∈ range nP, G x r x_1 r)
  --> I : 0 ≤ Zsc 0 * (30 - 10 * t + ∑ x ∈ range nP, ∑ x_1 ∈ range nP, G x x_1 x x_1)  ⊢ (long)
  linarith
end SO
end
end

-- Module Two
def Two.Facts : Prop :=
  (∀ «a» : ℕ, «a» < Numerics.«nB» → (∀ «b» : ℕ, «b» < Numerics.«nB» → (∀ «h» : ℕ, «h» < (140 : ℕ) → (((Numerics.«DZ» «a» «b» «h») ≠ (1 : ℕ)) ∨ ((Numerics.«DT» «a» «b» «h») = (0 : ℝ)))))) ∧
  (∀ «p» : ℕ, «p» < Numerics.«nO» → (∀ «k» : ℕ, «k» < (Numerics.«fl» «p») → … (the rest restates the numerics in Lean)
section
noncomputable section
open QM Numerics Finset Real SO
lemma disp8 (f : ℕ → ℝ) (w : ℕ) : (if w = 0 then f 0 else if w = 1 then f 1 else if w = 2 then f 2 else if w = 3 then f 3 else if w = 4 then f 4 else if w = 5 then f 5 else if w = 6 then f 6 else if w = 7 then f 7 else f w) = f w := by split_ifs <;> simp [*]
lemma T0_eq (w i j) : T0 w i j = T0f w i j := by
  simp only [T0, T0x0, T0x1, T0x2, T0x3, T0x4, T0x5, T0x6, T0x7]; /-> ⊢ (if w = 0 then T0f 0 i j else if w = 1 then T0f 1 i j else if w = 2 then T0f 2 i j else if w = 3 then T0f 3 i j else if w = 4 then T0f 4 i j else if w = 5 then T0f 5 i j else if w = 6 then T0f 6 i j else if w = 7 then T0f 7 i j else T0f w i j) = T0f w i j -/ exact disp8 (fun w => T0f w i j) w
lemma T1_eq (w i j) : T1 w i j = T1f w i j := by
  simp only [T1, T1x0, T1x1, T1x2, T1x3, T1x4, T1x5, T1x6, T1x7]; /-> ⊢ (if w = 0 then T1f 0 i j else if w = 1 then T1f 1 i j else if w = 2 then T1f 2 i j else if w = 3 then T1f 3 i j else if w = 4 then T1f 4 i j else if w = 5 then T1f 5 i j else if w = 6 then T1f 6 i j else if w = 7 then T1f 7 i j else T1f w i j) = T1f w i j -/ exact disp8 (fun w => T1f w i j) w
lemma T2_eq (w i j) : T2 w i j = T2f w i j := …  -- left out, as it's much like another proof
lemma T3_eq (w i j) : T3 w i j = T3f w i j := …  -- left out, as it's much like another proof
lemma Om_eq (w i j) : Om w i j = Omf w i j := by
  simp only [Om, Omx0, Omx1, Omx2, Omx3, Omx4, Omx5, Omx6, Omx7]; /-> ⊢ (if w = 0 then Omf 0 i j else if w = 1 then Omf 1 i j else if w = 2 then Omf 2 i j else if w = 3 then Omf 3 i j else if w = 4 then Omf 4 i j else if w = 5 then Omf 5 i j else if w = 6 then Omf 6 i j else if w = 7 then Omf 7 i j else Omf w i j) = Omf w i j -/ exact disp8 (fun w => Omf w i j) w
lemma Zt_eq (w i j) : Zt w i j = Ztf w i j := by
  simp only [Zt, Ztx0, Ztx1, Ztx2, Ztx3, Ztx4, Ztx5, Ztx6, Ztx7]; /-> ⊢ (if w = 0 then Ztf 0 i j else if w = 1 then Ztf 1 i j else if w = 2 then Ztf 2 i j else if w = 3 then Ztf 3 i j else if w = 4 then Ztf 4 i j else if w = 5 then Ztf 5 i j else if w = 6 then Ztf 6 i j else if w = 7 then Ztf 7 i j else Ztf w i j) = Ztf w i j -/ exact disp8 (fun w => Ztf w i j) w
lemma ZO_eq (w i j) : ZO w i j = ZOf w i j := by
  simp only [ZO, ZOx0, ZOx1, ZOx2, ZOx3, ZOx4, ZOx5, ZOx6, ZOx7]; /-> ⊢ (if w = 0 then ZOf 0 i j else if w = 1 then ZOf 1 i j else if w = 2 then ZOf 2 i j else if w = 3 then ZOf 3 i j else if w = 4 then ZOf 4 i j else if w = 5 then ZOf 5 i j else if w = 6 then ZOf 6 i j else if w = 7 then ZOf 7 i j else ZOf w i j) = ZOf w i j -/ exact disp8 (fun w => ZOf w i j) w
def ten (f g : Space → ℝ) (y : Config 2) := f (y 0) * g (y 1)
@[fun_prop] lemma ten_rapid {f g} (a : Rapid f) (b : Rapid g) : Rapid (ten f g) := by unfold ten; fun_prop
def om (y : Config 2) := Wr ‖y 0-y 1‖
@[fun_prop] lemma om_slow : Slow om := by unfold om; /-> ⊢ Slow fun y => Wr ‖y 0 - y 1‖ -/ fun_prop
def JJ (f g h k : Space → ℝ) := ∫ y, om y*(ten f g y*ten h k y)
lemma JJ_int {f g h k} (a : Rapid f) (b : Rapid g) (c : Rapid h) (d : Rapid k) : Integrable fun y => om y*(ten f g y*ten h k y) := by fun_prop
lemma JJ_prod (f g h k) : JJ f g h k = ∫ p : Space × Space, f p.1*h p.1*(g p.2*k p.2)*Wr ‖p.1-p.2‖ ∂volume.prod volume := by
  rw [← (measurePreserving_finTwoArrow volume).integral_comp']; unfold JJ; congr 1; ext y; simp [om,ten]; /-> y : Config 2  ⊢ Wr ‖y 0 - y 1‖ * (f (y 0) * g (y 1) * (h (y 0) * k (y 1))) = f (y 0) * h (y 0) * (g (y 1) * k (y 1)) * Wr ‖y 0 - y 1‖ -/ ring
lemma Jc (f g h k) : JJ f g h k = JJ h k f g := by simp only [JJ, mul_comm (ten f g _)]
lemma Jw (f g h k) : JJ f g h k = JJ g f k h := by
  rw [JJ_prod, JJ_prod, ← integral_prod_swap]; congr 1; ext p; simp only [Prod.swap, norm_sub_rev p.1]; /-> p : Space × Space  ⊢ f p.2 * h p.2 * (g p.1 * k p.1) * Wr ‖p.2 - p.1‖ = g p.1 * k p.1 * (f p.2 * h p.2) * Wr ‖p.2 - p.1‖ -/ ring
lemma J1 (i) {g h k} (b : Rapid g) (c : Rapid h) (d : Rapid k) : JJ (fn i) g h k = ∑ t ∈ range (fl i), fc i t*JJ (ao (fo i+t)) g h k := by
  simp only [JJ, ← integral_const_mul]
  --> ⊢ ∫ (y : Config 2), om y * (ten (fn i) g y * ten h k y) = ∑ t ∈ range (fl i), ∫ (a : Config 2), fc i t * (om a * (ten (ao (fo i + t)) g a * ten h k a))
  rw [← integral_finsetSum _ fun t _ => (JJ_int (ao_rapid _) b c d).const_mul _]
  --> ⊢ … = ∫ (a : Config 2), ∑ i_1 ∈ range (fl i), fc i i_1 * (om a * (ten (ao (fo i + i_1)) g a * ten h k a))
  congr 1; ext y; simp only [ten, fn, sum_mul, mul_sum]; /-> y : Config 2  ⊢ ∑ i_1 ∈ range (fl i), om y * (fc i i_1 * ao (fo i + i_1) (y 0) * g (y 1) * (h (y 0) * k (y 1))) = ∑ i_1 ∈ range (fl i), fc i i_1 * (om y * (ao (fo i + i_1) (y 0) * g (y 1) * (h (y 0) * k (y 1)))) -/ exact sum_congr rfl fun _ _ => by ring
lemma sg_cases (w) : sg w = 1 ∨ sg w = -1 := by unfold sg; /-> ⊢ (if w < 4 then 1 else -1) = 1 ∨ (if w < 4 then 1 else -1) = -1 -/ split_ifs <;> simp
def Js (w : ℕ) (f g h k : Space → ℝ) := JJ f g h k + sg w*JJ f g k h
lemma Jsc (w f g h k) : Js w f g h k = Js w h k f g := by unfold Js; /-> ⊢ JJ f g h k + sg w * JJ f g k h = JJ h k f g + sg w * JJ h k g f -/ rw [Jc f g h, Jc f g k, Jw k]
lemma Jsw (w f g h k) : Js w f g h k = sg w*Js w g f h k := by
  unfold Js; rw [Jw g f h, Jw g f k]; /-> ⊢ JJ f g h k + sg w * JJ f g k h = sg w * (JJ f g k h + sg w * JJ f g h k) -/ rcases sg_cases w with h|h <;> rw [h] <;> ring
lemma Js1 (w i) {g h k} (b : Rapid g) (c : Rapid h) (d : Rapid k) : Js w (fn i) g h k = ∑ t ∈ range (fl i), fc i t*Js w (ao (fo i+t)) g h k := by
  simp only [Js, J1 i b c d, J1 i b d c, mul_add, sum_add_distrib, mul_sum, mul_left_comm]
lemma Js2 (w i) {g h k} (b : Rapid g) (c : Rapid h) (d : Rapid k) : Js w g (fn i) h k = ∑ t ∈ range (fl i), fc i t*Js w g (ao (fo i+t)) h k := by
  simp only [Jsw w g, Js1 w i b c d, mul_sum, mul_left_comm]
def gem (b k : ℕ) (y : Config 2) := ten (fn (gp b k)) (fn (gq b k)) y + sg b*ten (fn (gq b k)) (fn (gp b k)) y
@[fun_prop] lemma tf_rapid (p q) : Rapid (ten (fn p) (fn q)) := ten_rapid (fn_rapid _) (fn_rapid _)
@[fun_prop] lemma gem_rapid (b k) : Rapid (gem b k) := by unfold gem; /-> ⊢ Rapid fun y => ten (fn (gp b k)) (fn (gq b k)) y + sg b * ten (fn (gq b k)) (fn (gp b k)) y -/ fun_prop
lemma gem_gem (b k c l) : ∫ y, om y*(gem b k y*gem c l y) = (1+sg b*sg c)*Js c (fn (gp b k)) (fn (gq b k)) (fn (gp c l)) (fn (gq c l)) := by
  unfold gem; generalize gp b k = p; generalize gq b k = q; generalize gp c l = r; generalize gq c l = s
  --> p q r s : ℕ
  --> ⊢ ∫ (y : Config 2), om y * ((ten (fn p) (fn q) y + sg b * ten (fn q) (fn p) y) * (ten (fn r) (fn s) y + sg c * ten (fn s) (fn r) y)) = (1 + sg b * sg c) * Js c (fn p) (fn q) (fn r) (fn s)
  trans Js c (fn p) (fn q) (fn r) (fn s) + sg b*Js c (fn q) (fn p) (fn r) (fn s)
  --> ⊢ … = Js c (fn p) (fn q) (fn r) (fn s) + sg b * Js c (fn q) (fn p) (fn r) (fn s)
  · simp only [Js, JJ]
    --> ⊢ … = ((∫ (y : Config 2), om y * (ten (fn p) (fn q) y * ten (fn r) (fn s) y)) + sg c * ∫ (y : Config 2), om y * (ten (fn p) (fn q) y * ten (fn s) (fn r) y)) + sg b * ((∫ (y : Config 2), om y * (ten (fn q) (fn p) y * ten (fn r) (fn s) y)) + sg c * ∫ (y : Config 2), om y * (ten (fn q) (fn p) y * ten (fn s) (fn r) y))
    simp (disch := fun_prop) only [← integral_const_mul, ← integral_add]
    --> ⊢ … = ∫ (a : Config 2), om a * (ten (fn p) (fn q) a * ten (fn r) (fn s) a) + sg c * (om a * (ten (fn p) (fn q) a * ten (fn s) (fn r) a)) + sg b * (om a * (ten (fn q) (fn p) a * ten (fn r) (fn s) a) + sg c * (om a * (ten (fn q) (fn p) a * ten (fn s) (fn r) a)))
    congr 1; ext y; /-> y : Config 2  ⊢ … = om y * (ten (fn p) (fn q) y * ten (fn r) (fn s) y) + sg c * (om y * (ten (fn p) (fn q) y * ten (fn s) (fn r) y)) + sg b * (om y * (ten (fn q) (fn p) y * ten (fn r) (fn s) y) + sg c * (om y * (ten (fn q) (fn p) y * ten (fn s) (fn r) y))) -/ ring
  --> ⊢ Js c (fn p) (fn q) (fn r) (fn s) + sg b * Js c (fn q) (fn p) (fn r) (fn s) = …
  · rw [Jsw c (fn q)]; /-> ⊢ Js c (fn p) (fn q) (fn r) (fn s) + sg b * (sg c * Js c (fn p) (fn q) (fn r) (fn s)) = … -/ ring
variable (F : AO.Facts) (T : Two.Facts)
include F T
lemma eri_eq (a b c d) : eri a b c d = JJ (ao a) (ao c) (ao b) (ao d) := by
  have wt : Weight fun x : Space => Wr ‖x‖ := Slow.weight (by fun_prop)
  rw [JJ_prod, integral_prod]; swap
  --> ⊢ Integrable (fun p => ao a p.1 * ao b p.1 * (ao c p.2 * ao d p.2) * Wr ‖p.1 - p.2‖) (volume.prod volume)
  · rw [← (measurePreserving_finTwoArrow volume).integrable_comp_emb (MeasurableEquiv.measurableEmbedding _)]
    --> ⊢ Integrable (… ∘ ⇑MeasurableEquiv.finTwoArrow) (Measure.pi fun x => volume)
    exact (JJ_int (ao_rapid a) (ao_rapid c) (ao_rapid b) (ao_rapid d)).congr (.of_forall fun y => by simp [om,ten]; /-> y : Config 2  ⊢ Wr ‖y 0 - y 1‖ * (ao a (y 0) * ao c (y 1) * (ao b (y 0) * ao d (y 1))) = ao a (y 0) * ao b (y 0) * (ao c (y 1) * ao d (y 1)) * Wr ‖y 0 - y 1‖ -/ ring)
  --> ⊢ eri a b c d = ∫ (x : Space) (y : Space), ao a (x, y).1 * ao b (x, y).1 * (ao c (x, y).2 * ao d (x, y).2) * Wr ‖(x, y).1 - (x, y).2‖
  simp only [ao_mul F]
  --> ⊢ eri a b c d = ∫ (x : Space) (y : Space), ((∑ h ∈ range (nH a b), den a b h * hg a b h x) * ∑ h ∈ range (nH c d), den c d h * hg c d h y) * Wr ‖x - y‖
  rw [interaction_sum_sum wt _ _ _ _ (fun _ _ => hg_rapid _ _ _) (fun _ _ => hg_rapid _ _ _)]
  --> ⊢ eri a b c d = ∑ i ∈ range (nH a b), den a b i * ∑ j ∈ range (nH c d), den c d j * ∫ (x : Space) (y : Space), hg a b i x * hg c d j y * Wr ‖x - y‖
  have G {p : ℝ} (hp : 0<p) (l P Q) : ∫ x, Wr ‖x-Q‖*hermiteGauss p l (P-x) = ∑ t ∈ range nW, Oc t*(√(π/(p+Oa t))^3*hermiteGauss (p*Oa t/(p+Oa t)) l (P-Q)) := by
    simp only [← hermiteGauss_gaussian hp (Oa_nn _)]
    --> ⊢ … = ∑ x ∈ range nW, Oc x * ∫ (x_1 : Space), rexp (-Oa x * ‖x_1 - Q‖ ^ 2) * hermiteGauss p l (P - x_1)
    exact sum_int _ _ (fun t => slow_g3 (Oa_nn t) Q) (Trial.rapid (by fun_prop (disch := assumption)))
  have G2 (P Q) := G (div_pos (mul_pos (pp_pos P) (pp_pos Q)) (add_pos (pp_pos P) (pp_pos Q)))
  --> G2 : ∀ (P Q : ℕ) (l : Fin 3 → ℕ) (P_1 Q_1 : Space), ∫ (x : Space), Wr ‖x - Q_1‖ * hermiteGauss (pp P * pp Q / (pp P + pp Q)) l (P_1 - x) = ∑ t ∈ range nW, Oc t * (√(π / (pp P * pp Q / (pp P + pp Q) + Oa t)) ^ 3 * hermiteGauss (pp P * pp Q / (pp P + pp Q) * Oa t / (pp P * pp Q / (pp P + pp Q) + Oa t)) l (P_1 - Q_1))
  simp only [hg, hermiteGauss_interaction (pp_pos _) (pp_pos _) wt, G2, zp_sub, Matrix.cons_val, eri, Matrix.cons_add_cons, Matrix.empty_add_empty]
  have Z (a b h) (x : ℝ) : (if DZ a b h = 1 then 0 else DT a b h*x) = DT a b h*x := by
    split_ifs with k; swap; /-> k : ¬DZ a b h = 1  ⊢ DT a b h * x = DT a b h * x -/ rfl
    --> k : DZ a b h = 1  ⊢ 0 = DT a b h * x
    have : a<nB ∧ b<nB ∧ h<140 := by unfold DZ at k; /-> k : (if a < nB ∧ b < nB ∧ h < 140 ∧ ecd (aE a) = ecd (aE b) ∧ (aL a + aL b + oX a b + oY a b + hV h) % 2 = 1 then 1 else 0) = 1 -/ grind
    rw [(T.1 a this.1 b this.2.1 h this.2.2).resolve_left (not_not.2 k), zero_mul]
  have I (P Q x y z) : erin a b P Q x y z = ∑ h ∈ range (nH a b), den a b h*(dd2 (hI h+x) (hJ h+y)*RV P Q (hI h+x+(hJ h+y)) (hV h+z)) := by
    refine sum_congr rfl fun h k => ?_
    --> h : ℕ;  k : h ∈ range (nH a b)
    --> ⊢ (if DZ a b h = 1 then 0 else (fun h i j v => if 2 * (i + j) + v ≤ pl P + pl Q then DT a b h * dd2 i j * RT P Q (i + j) v else DT a b h * dd2 i j * RV P Q (i + j) v) h (hI h + x) (hJ h + y) (hV h + z)) = …
    simp +contextual only [RT, if_true, ite_self, mul_assoc, Z]
    --> ⊢ DT a b h * … = den a b h * (dd2 (hI h + x) (hJ h + y) * RV P Q (hI h + x + (hJ h + y)) (hV h + z))
    rw [DT, if_pos (mem_range.1 k)]
  split_ifs with h
  --> h : oX a b = oX c d ∧ oY a b = oY c d  ⊢ (long)
  · have e (i j x : ℕ) : 2*i+x+(2*j+x) = 2*(i+(j+x)) := by ring
    simp only [h.1, h.2, e, hg_even]
    simp only [mul_assoc, Z]
    simp only [I, mul_sum (range (nH _ _))]
    rw [sum_comm]; refine sum_congr rfl fun i _ => sum_congr rfl fun k hk => ?_
    --> i : ℕ;  x✝ : i ∈ range (nH a b);  k : ℕ;  hk : k ∈ range (nH c d)  ⊢ (long)
    rw [DT, if_pos (mem_range.1 hk)]
    simp only [mul_left_comm (Oc _), ← mul_sum, RV, sgn, pow_add (-1:ℝ), pow_mul, neg_one_sq, one_pow]; ring
  --> h : ¬(oX a b = oX c d ∧ oY a b = oY c d)  ⊢ (long)
  · have : oX a b < 2 ∧ oY a b < 2 ∧ oX c d < 2 ∧ oY c d < 2 := by refine ⟨?_,?_,?_,?_⟩ <;> exact Nat.mod_lt _ two_pos
    have this (q x t u) := hg_odd q x ![2*hI t+oX a b+(2*hI u+oX c d),2*hJ t+oY a b+(2*hJ u+oY c d),hV t+hV u] (by simp only [Matrix.cons_val]; /-> q x : ℝ;  t u : ℕ  ⊢ (2 * hI t + oX a b + (2 * hI u + oX c d)) % 2 = 1 ∨ (2 * hJ t + oY a b + (2 * hJ u + oY c d)) % 2 = 1 -/ omega)
    --> this : ∀ (q x : ℝ) (t u : ℕ), hermiteGauss q ![2 * hI t + oX a b + (2 * hI u + oX c d), 2 * hJ t + oY a b + (2 * hJ u + oY c d), hV t + hV u] (zp x) = 0
    --> ⊢ (long)
    simp [this]
lemma E0_eq (w a b c d) : E0 w a b c d = Js w (ao a) (ao b) (ao c) (ao d) := by simp only [E0, eri_eq F T, Js]
lemma E1_eq (w a b c d) : E1 w a b c d = Js w (ao c) (fn d) (ao a) (ao b) := by
  simp only [E1, E0_eq F T, Jsc w (ao a) (ao b), Js2 _ _ (ao_rapid _) (ao_rapid _) (ao_rapid _)]
lemma E2_eq (w a b c d) : E2 w a b c d = Js w (ao a) (ao b) (fn c) (fn d) := by
  rw [Jsc, Js1 _ _ (fn_rapid _) (ao_rapid _) (ao_rapid _)]; /-> ⊢ E2 w a b c d = ∑ t ∈ range (fl c), fc c t * Js w (ao (fo c + t)) (fn d) (ao a) (ao b) -/ simp only [E2, E1_eq F T]
lemma E4_eq (w a b c d) : Js w (fn a) (fn b) (fn c) (fn d) = ∑ k ∈ range (fl a), fc a k*E3 w (fo a+k) b c d := by
  simp only [E3, E2_eq F T, Js1 _ _ (fn_rapid _) (fn_rapid _) (fn_rapid _), Js2 _ _ (ao_rapid _) (fn_rapid _) (fn_rapid _)]
lemma Om_val (w i j) : Om w i j = 2*Js w (fn (gp w i)) (fn (gq w i)) (fn (gp w j)) (fn (gq w j)) := by
  have s (x : ℝ) : (if w<4 then x else -x) = sg w*x := by unfold sg; /-> ⊢ (if w < 4 then x else -x) = (if w < 4 then 1 else -1) * x -/ split_ifs <;> simp
  have a (i j) (h : j ≤ i) : TL w i j = EI w i j := by
    simp only [TL, T0_eq, T0f, if_pos h]; /-> ⊢ (if i ≤ bn w 1 / 2 ∨ bn w 1 ≤ i then EI w i j else if bn w 1 - j ≤ bn w 1 - 1 - i then EI w (bn w 1 - 1 - i) (bn w 1 - j) else EI w (bn w 1 - 1 - (bn w 1 - 1 - i)) (bn w 1 - (bn w 1 - j))) = EI w i j -/ split_ifs <;> first | rfl | omega | (congr 1 <;> omega)
  have b (i j) : TL w (max i j) (min i j) = EI w i j := by
    rw [a _ _ min_le_max]; rcases le_total i j with h|h <;> simp [h]
    --> h : i ≤ j  ⊢ EI w j i = EI w i j
    simp only [EI, E0_eq F T]; /-> ⊢ Js w (ao (l1 w j)) (ao (l2 w j)) (ao (l1 w i)) (ao (l2 w i)) = Js w (ao (l1 w i)) (ao (l2 w i)) (ao (l1 w j)) (ao (l2 w j)) -/ exact Jsc ..
  have c (i c d) : L0 w i c d = E0 w (l1 w i) (l2 w i) c d := by
    simp only [L0, pick, b, s, EI]; split_ifs with h h
    --> h : l1 w (lix w c d) = c ∧ l2 w (lix w c d) = d
    --> ⊢ E0 w (l1 w i) (l2 w i) (l1 w (lix w c d)) (l2 w (lix w c d)) = E0 w (l1 w i) (l2 w i) c d
    · rw [h.1,h.2]
    --> h✝ : ¬(l1 w (lix w c d) = c ∧ l2 w (lix w c d) = d);  h : l1 w (lix w c d) = d ∧ l2 w (lix w c d) = c
    --> ⊢ sg w * E0 w (l1 w i) (l2 w i) (l1 w (lix w c d)) (l2 w (lix w c d)) = E0 w (l1 w i) (l2 w i) c d
    · rw [h.1,h.2, E0_eq F T, E0_eq F T, Jsc, ← Jsw, Jsc]
    --> h✝ : ¬(l1 w (lix w c d) = c ∧ l2 w (lix w c d) = d)
    --> h : ¬(l1 w (lix w c d) = d ∧ l2 w (lix w c d) = c)
    --> ⊢ E0 w (l1 w i) (l2 w i) c d = E0 w (l1 w i) (l2 w i) c d
    · rfl
  have r (f : ℕ → ℕ → ℝ) (c q) : (if rok w c q = 1 then f (r1 w (rix w c q)) (r2 w (rix w c q)) else f c q) = f c q := by unfold rok; /-> ⊢ (if (if r1 w (rix w c q) = c ∧ r2 w (rix w c q) = q then 1 else 0) = 1 then … else f c q) = f c q -/ grind
  have d (i j) : T1 w i j = E1 w (l1 w i) (l2 w i) (r1 w j) (r2 w j) := by simp only [T1_eq, T1f, c, E1]
  have e (i j) : T2 w i j = E2 w (l1 w j) (l2 w j) (gp w i) (gq w i) := by simp only [T2_eq, T2f, d, r (E1 _ _ _), E2]
  have f (j) : T3 w i j = E3 w (r1 w j) (r2 w j) (gp w i) (gq w i) := by
    rw [T3_eq]; refine sum_congr rfl fun k _ => congrArg _ ?_
    --> k : ℕ;  x✝ : k ∈ range (fl (r2 w j))
    --> ⊢ pick2 w i (r1 w j) (fo (r2 w j) + k) (T2 w i (lix w (r1 w j) (fo (r2 w j) + k))) = E2 w (r1 w j) (fo (r2 w j) + k) (gp w i) (gq w i)
    simp only [pick2, e, s]; split_ifs with h h
    --> h : l1 w (lix w (r1 w j) (fo (r2 w j) + k)) = r1 w j ∧ l2 w (lix w (r1 w j) (fo (r2 w j) + k)) = fo (r2 w j) + k
    --> ⊢ E2 w (l1 w (lix w (r1 w j) (fo (r2 w j) + k))) (l2 w (lix w (r1 w j) (fo (r2 w j) + k))) (gp w i) (gq w i) = …
    · rw [h.1,h.2]
    --> h✝ : ¬(l1 w (lix w (r1 w j) (fo (r2 w j) + k)) = r1 w j ∧ l2 w (lix w (r1 w j) (fo (r2 w j) + k)) = fo (r2 w j) + k)
    --> h : l1 w (lix w (r1 w j) (fo (r2 w j) + k)) = fo (r2 w j) + k ∧ l2 w (lix w (r1 w j) (fo (r2 w j) + k)) = r1 w j
    --> ⊢ sg w * E2 w (l1 w (lix w (r1 w j) (fo (r2 w j) + k))) (l2 w (lix w (r1 w j) (fo (r2 w j) + k))) (gp w i) (gq w i) = …
    · rw [h.1,h.2, E2_eq F T, E2_eq F T, ← Jsw]
    --> h✝ : ¬(l1 w (lix w (r1 w j) (fo (r2 w j) + k)) = r1 w j ∧ l2 w (lix w (r1 w j) (fo (r2 w j) + k)) = fo (r2 w j) + k)
    --> h : ¬(l1 w (lix w (r1 w j) (fo (r2 w j) + k)) = fo (r2 w j) + k ∧ l2 w (lix w (r1 w j) (fo (r2 w j) + k)) = r1 w j)
    --> ⊢ E2 w (r1 w j) (fo (r2 w j) + k) (gp w i) (gq w i) = E2 w (r1 w j) (fo (r2 w j) + k) (gp w i) (gq w i)
    · rfl
  rw [Jsc, E4_eq F T]; /-> ⊢ Om w i j = 2 * ∑ k ∈ range (fl (gp w j)), fc (gp w j) k * E3 w (fo (gp w j) + k) (gq w j) (gp w i) (gq w i) -/ simp only [Om_eq, Omf, f, r fun a b => E3 w a b (gp w i) (gq w i)]
lemma gem_orth {b k c l} (hb : b<8) (hk : k<bn b 0) (hc : c<8) (hl : l<bn c 0) : ∫ y, om y*(gem b k y*gem c l y) = if b=c then Om b k l else 0 := by
  rw [gem_gem]; split_ifs with h
  --> h : b = c
  --> ⊢ (1 + sg b * sg c) * Js c (fn (gp b k)) (fn (gq b k)) (fn (gp c l)) (fn (gq c l)) = Om b k l
  · subst h; rw [Om_val F T]; /-> hc : b < 8;  hl : l < bn b 0  ⊢ (1 + sg b * sg b) * Js b (fn (gp b k)) (fn (gq b k)) (fn (gp b l)) (fn (gq b l)) = 2 * Js b (fn (gp b k)) (fn (gq b k)) (fn (gp b l)) (fn (gq b l)) -/ rcases sg_cases b with h|h <;> rw [h] <;> ring
  --> h : ¬b = c  ⊢ (1 + sg b * sg c) * Js c (fn (gp b k)) (fn (gq b k)) (fn (gp c l)) (fn (gq c l)) = 0
  by_cases e : b%2=c%2 ∧ b/2%2=c/2%2
  --> e : b % 2 = c % 2 ∧ b / 2 % 2 = c / 2 % 2
  · apply mul_eq_zero_of_left; unfold sg; /-> ⊢ (1 + (if b < 4 then 1 else -1) * if c < 4 then 1 else -1) = 0 -/ split_ifs <;> first | omega | simp
  --> e : ¬(b % 2 = c % 2 ∧ b / 2 % 2 = c / 2 % 2)
  obtain ⟨p,q,-,-,-,x,y⟩ := T.2.2.1 b hb k hk
  --> p : gp b k < nO;  q : gq b k < nO;  x : (fx (gp b k) + fx (gq b k)) % 2 = b % 2
  --> y : (fy (gp b k) + fy (gq b k)) % 2 = b / 2 % 2
  obtain ⟨r,s,-,-,-,x',y'⟩ := T.2.2.1 c hc l hl
  --> r : gp c l < nO;  s : gq c l < nO;  x' : (fx (gp c l) + fx (gq c l)) % 2 = c % 2
  --> y' : (fy (gp c l) + fy (gq c l)) % 2 = c / 2 % 2
  rw [E4_eq F T]
  --> ⊢ (1 + sg b * sg c) * ∑ k_1 ∈ range (fl (gp b k)), fc (gp b k) k_1 * E3 c (fo (gp b k) + k_1) (gq b k) (gp c l) (gq c l) = 0
  have z {n} {f g : ℕ → ℝ} (h : ∀ i<n, g i=0) : ∑ i ∈ range n, f i*g i = 0 := sum_eq_zero fun i hi => by rw [h i (mem_range.1 hi), mul_zero]
  refine mul_eq_zero_of_right _ (z fun _ h1 => z fun _ h2 => z fun _ h3 => z fun _ h4 => ?_)
  --> h1 : x✝³ < fl (gp b k);  h2 : x✝² < fl (gq b k);  h3 : x✝¹ < fl (gp c l);  h4 : x✝ < fl (gq c l)
  --> ⊢ E0 c (fo (gp b k) + x✝³) (fo (gq b k) + x✝²) (fo (gp c l) + x✝¹) (fo (gq c l) + x✝) = 0
  have m (a b c d : ℕ) : (a+c)%2=(b+d)%2 ↔ (a+b)%2=(c+d)%2 := by clear * -; omega
  have m2 (a b c d : ℕ) : (a+c)%2=(b+d)%2 ↔ (a+b)%2=(d+c)%2 := by rw [m, add_comm c]
  rw [← x, ← y, ← x', ← y'] at e
  --> e : ¬((fx (gp b k) + fx (gq b k)) % 2 = (fx (gp c l) + fx (gq c l)) % 2 ∧ (fy (gp b k) + fy (gq b k)) % 2 = (fy (gp c l) + fy (gq c l)) % 2)
  rw [E0, eri, eri, if_neg, if_neg, mul_zero, add_zero] <;> simp only [oX, oY, T.2.1 _ p _ h1, T.2.1 _ q _ h2, T.2.1 _ r _ h3, T.2.1 _ s _ h4]
  --> ⊢ ¬((fx (gp b k) + fx (gq c l)) % 2 = (fx (gq b k) + fx (gp c l)) % 2 ∧ (fy (gp b k) + fy (gq c l)) % 2 = (fy (gq b k) + fy (gp c l)) % 2)
  · exact fun h => e ⟨(m2 ..).1 h.1, (m2 ..).1 h.2⟩
  --> ⊢ ¬((fx (gp b k) + fx (gp c l)) % 2 = (fx (gq b k) + fx (gq c l)) % 2 ∧ (fy (gp b k) + fy (gp c l)) % 2 = (fy (gq b k) + fy (gq c l)) % 2)
  · exact fun h => e ⟨(m ..).1 h.1, (m ..).1 h.2⟩
omit F in
lemma blk {b} (hb : b<8) (β : ℕ → ℝ) : ∃ c : ℕ → ℝ, quad (bn b 0) (fun k l => Zf b k b l) β - ∑ k ∈ range (bn b 0), gla b k*β k^2 ≤ 2*∑ k ∈ range (bn b 0), c k*β k - quad (bn b 0) (Om b) c := by
  have P := T.2.2.2.2.2.1 (b/4) (by omega) (b%4) (by omega)
  --> P : psd (bn (4 * (b / 4) + b % 4) 0) fun i j => Om (4 * (b / 4) + b % 4) i j - XH (4 * (b / 4) + b % 4) i j - if i = j then 1e-14 else 0
  rw [Nat.div_add_mod] at P
  --> P : psd (bn b 0) fun i j => Om b i j - XH b i j - if i = j then 1e-14 else 0
  have zo (j k) : ZO b j k = ∑ l ∈ range (bn b 0), Zf b k b l*Om b j l - gla b k*Om b j k := by
    simp only [ZO_eq, ZOf, Zt_eq]; split_ifs with h
    --> h : gw b k = 0
    --> ⊢ 0 - gla b k * Om b j k = ∑ l ∈ range (bn b 0), Zf b k b l * Om b j l - gla b k * Om b j k
    · simp [Zf, h]
    --> h : ¬gw b k = 0  ⊢ ∑ x ∈ range (bn b 0), Ztf b k x * Om b j x - gla b k * Om b j k = …
    · rfl
  have sy (i j) : XX b i j = XX b j i := by
    simp only [XX, zo, mul_sub, sum_sub_distrib, mul_sum]; refine congrArg₂ (fun a b : ℝ => a-b) ?_ ?_
    --> ⊢ ∑ x ∈ range (bn b 0), ∑ i_1 ∈ range (bn b 0), Om b i x * (Zf b x b i_1 * Om b j i_1) = ∑ x ∈ range (bn b 0), ∑ i_1 ∈ range (bn b 0), Om b j x * (Zf b x b i_1 * Om b i i_1)
    · rw [sum_comm]; refine sum_congr rfl fun k hk => sum_congr rfl fun l hl => ?_
      --> k : ℕ;  hk : k ∈ range (bn b 0);  l : ℕ;  hl : l ∈ range (bn b 0)
      --> ⊢ Om b i l * (Zf b l b k * Om b j k) = Om b j k * (Zf b k b l * Om b i l)
      have := T.2.2.2.2.2.2.1 b hb k (mem_range.1 hk) l (mem_range.1 hl)
      --> this : Zt b k l = Zt b l k
      simp only [Zt_eq, Ztf] at this; rw [this]; /-> this : Zf b k b l = Zf b l b k  ⊢ Om b i l * (Zf b l b k * Om b j k) = Om b j k * (Zf b l b k * Om b i l) -/ ring
    --> ⊢ ∑ x ∈ range (bn b 0), Om b i x * (gla b x * Om b j x) = ∑ x ∈ range (bn b 0), Om b j x * (gla b x * Om b i x)
    · exact sum_congr rfl fun _ _ => by ring
  have xh (c) : quad (bn b 0) (XH b) c = quad (bn b 0) (XX b) c := by
    have : quad (bn b 0) (XH b) c + quad (bn b 0) (XH b) c = 2*quad (bn b 0) (XX b) c := by
      unfold quad; nth_rw 1 [sum_comm]; simp only [mul_sum, ← sum_add_distrib]
      --> ⊢ ∑ x ∈ range (bn b 0), ∑ x_1 ∈ range (bn b 0), (c x_1 * XH b x_1 x * c x + c x * XH b x x_1 * c x_1) = ∑ x ∈ range (bn b 0), ∑ i ∈ range (bn b 0), 2 * (c x * XX b x i * c i)
      refine sum_congr rfl fun i _ => sum_congr rfl fun j _ => ?_
      --> i : ℕ;  x✝¹ : i ∈ range (bn b 0);  j : ℕ;  x✝ : j ∈ range (bn b 0)
      --> ⊢ c j * XH b j i * c i + c i * XH b i j * c j = 2 * (c i * XX b i j * c j)
      simp only [XH, sy j i]; /-> ⊢ (c j * if j < i then 0 else if i < j then 2 * XX b i j else XX b i j) * c i + (c i * if i < j then 0 else if j < i then 2 * XX b i j else XX b i j) * c j = 2 * (c i * XX b i j * c j) -/ split_ifs <;> first | omega | ring
    linarith
  unfold XX at xh
  --> xh : ∀ (c : ℕ → ℝ), quad (bn b 0) (XH b) c = quad (bn b 0) (fun i j => ∑ k ∈ range (bn b 0), Om b i k * ZO b j k) c
  generalize bn b 0 = n at *
  --> n : ℕ;  P : psd n fun i j => Om b i j - XH b i j - if i = j then 1e-14 else 0
  --> zo : ∀ (j k : ℕ), ZO b j k = ∑ l ∈ range n, Zf b k b l * Om b j l - gla b k * Om b j k
  --> xh : ∀ (c : ℕ → ℝ), quad n (XH b) c = quad n (fun i j => ∑ k ∈ range n, Om b i k * ZO b j k) c
  --> ⊢ ∃ c, quad n (fun k l => Zf b k b l) β - ∑ k ∈ range n, gla b k * β k ^ 2 ≤ 2 * ∑ k ∈ range n, c k * β k - quad n (Om b) c
  have K (c β : ℕ → ℝ) (h : ∀ k ∈ range n, ∑ i ∈ range n, c i*Om b i k = β k) : quad n (Om b) c = ∑ k ∈ range n, c k*β k ∧
      quad n (fun k l => Zf b k b l) β - ∑ k ∈ range n, gla b k*β k^2 + 0.00000000000001*∑ i ∈ range n, c i^2 ≤ quad n (Om b) c := by
    constructor
    --> ⊢ quad n (Om b) c = ∑ k ∈ range n, c k * β k
    · rw [quad, sum_comm]; /-> ⊢ ∑ y ∈ range n, ∑ x ∈ range n, c x * Om b x y * c y = ∑ k ∈ range n, c k * β k -/ exact sum_congr rfl fun k hk => by rw [← sum_mul, h k hk, mul_comm]
    --> ⊢ quad n (fun k l => Zf b k b l) β - ∑ k ∈ range n, gla b k * β k ^ 2 + 1e-14 * ∑ i ∈ range n, c i ^ 2 ≤ quad n (Om b) c
    have p : 0 ≤ quad n _ c := P c
    --> p : 0 ≤ quad n (fun i j => Om b i j - XH b i j - if i = j then 1e-14 else 0) c
    simp only [quad_sub, quad_diagonal, ← mul_sum] at p
    --> p : 0 ≤ quad n (Om b) c - quad n (XH b) c - 1e-14 * ∑ i ∈ range n, c i ^ 2
    rw [xh] at p
    --> p : 0 ≤ quad n (Om b) c - quad n (fun i j => ∑ k ∈ range n, Om b i k * ZO b j k) c - 1e-14 * ∑ i ∈ range n, c i ^ 2
    have : quad n (fun i j => ∑ k ∈ range n, Om b i k*ZO b j k) c = quad n (fun k l => Zf b k b l) β - ∑ k ∈ range n, gla b k*β k^2 := by
      rw [quad_sum, quad, ← sum_sub_distrib]; refine sum_congr rfl fun k hk => ?_
      --> k : ℕ;  hk : k ∈ range n
      --> ⊢ quad n (fun i j => Om b i k * ZO b j k) c = ∑ j ∈ range n, β k * Zf b k b j * β j - gla b k * β k ^ 2
      trans (∑ i ∈ range n, c i*Om b i k)*∑ j ∈ range n, c j*ZO b j k
      --> ⊢ quad n (fun i j => Om b i k * ZO b j k) c = (∑ i ∈ range n, c i * Om b i k) * ∑ j ∈ range n, c j * ZO b j k
      · rw [sum_mul_sum]; /-> ⊢ quad n (fun i j => Om b i k * ZO b j k) c = ∑ i ∈ range n, ∑ j ∈ range n, c i * Om b i k * (c j * ZO b j k) -/ exact sum_congr rfl fun _ _ => sum_congr rfl fun _ _ => by ring
      --> ⊢ (∑ i ∈ range n, c i * Om b i k) * ∑ j ∈ range n, c j * ZO b j k = …
      have : ∑ j ∈ range n, c j*ZO b j k = ∑ l ∈ range n, Zf b k b l*β l - gla b k*β k := by
        simp only [zo, mul_sub, sum_sub_distrib, mul_sum, mul_left_comm (c _)]
        --> ⊢ ∑ x ∈ range n, ∑ x_1 ∈ range n, Zf b k b x_1 * (c x * Om b x x_1) - ∑ x ∈ range n, gla b k * (c x * Om b x k) = …
        rw [sum_comm]; /-> ⊢ ∑ y ∈ range n, ∑ x ∈ range n, Zf b k b y * (c x * Om b x y) - … = … -/ simp +contextual only [← mul_sum, h, h k hk]
      rw [this, h k hk]; simp only [mul_assoc, ← mul_sum]; /-> ⊢ β k * (∑ l ∈ range n, Zf b k b l * β l - gla b k * β k) = β k * ∑ i ∈ range n, Zf b k b i * β i - gla b k * β k ^ 2 -/ ring
    linarith
  let L := Matrix.vecMulLinear (Matrix.of fun i j : Fin n => Om b i j)
  have ext (x : Fin n → ℝ) : ∃ c : ℕ → ℝ, (∀ i : Fin n, c i = x i) ∧ ∀ k (h : k<n), ∑ i ∈ range n, c i*Om b i k = L x ⟨k,h⟩ :=
    ⟨fun i => if h : i<n then x ⟨i,h⟩ else 0, by simp, fun k h => by simp [sum_range, L, Matrix.vecMul, dotProduct]⟩
  have inj : Function.Injective L := (injective_iff_map_eq_zero L).2 fun x hx => by
    --> x : Fin n → ℝ;  hx : L x = 0  ⊢ x = 0
    obtain ⟨c,e,h⟩ := ext x
    --> c : ℕ → ℝ;  e : ∀ (i : Fin n), c ↑i = x i
    --> h : ∀ (k : ℕ) (h : k < n), ∑ i ∈ range n, c i * Om b i k = L x ⟨k, h⟩
    obtain ⟨p,q⟩ := K c 0 fun k hk => by rw [h k (mem_range.1 hk), hx]; /-> k : ℕ;  hk : k ∈ range n  ⊢ 0 ⟨k, ⋯⟩ = 0 k -/ rfl
    --> p : quad n (Om b) c = ∑ k ∈ range n, c k * 0 k
    --> q : quad n (fun k l => Zf b k b l) 0 - ∑ k ∈ range n, gla b k * 0 k ^ 2 + 1e-14 * ∑ i ∈ range n, c i ^ 2 ≤ quad n (Om b) c
    rw [p] at q; simp [quad] at q
    --> q : 1e-14 * ∑ i ∈ range n, c i ^ 2 ≤ 0
    ext i; rw [← e]
    --> i : Fin n  ⊢ c ↑i = 0 i
    have := single_le_sum (f := fun i => c i^2) (fun _ _ => sq_nonneg _) (mem_range.2 i.2)
    --> this : c ↑i ^ 2 ≤ ∑ x ∈ range n, c x ^ 2
    exact (sq_nonpos_iff _).1 (by linarith)
  obtain ⟨x,hx⟩ := LinearMap.injective_iff_surjective.1 inj fun i => β i
  --> x : Fin n → ℝ;  hx : L x = fun i => β ↑i
  obtain ⟨c,-,h⟩ := ext x
  --> c : ℕ → ℝ;  h : ∀ (k : ℕ) (h : k < n), ∑ i ∈ range n, c i * Om b i k = L x ⟨k, h⟩
  obtain ⟨p,q⟩ := K c β fun k hk => by rw [h k (mem_range.1 hk), hx]
  --> p : quad n (Om b) c = ∑ k ∈ range n, c k * β k
  --> q : quad n (fun k l => Zf b k b l) β - ∑ k ∈ range n, gla b k * β k ^ 2 + 1e-14 * ∑ i ∈ range n, c i ^ 2 ≤ quad n (Om b) c
  exact ⟨c, by linarith [show 0 ≤ ∑ i ∈ range n, c i^2 by positivity]⟩
def SG (f : ℕ → ℕ → ℝ) := ∑ b ∈ range 8, ∑ k ∈ range (bn b 0), f b k
def YY (β : ℕ → ℕ → ℝ) (b k : ℕ) := β (gp b k) (gq b k) + sg b*β (gq b k) (gp b k)
omit F in
lemma gcompl (α β : ℕ → ℕ → ℝ) : S2 (fun p q => α p q*β p q) = SG fun b k => gw b k/4*YY α b k*YY β b k := by
  trans S2 fun p q => SG fun b k => cnt2 b k p q*(α p q*(β p q+sg b*β q p)/4)
  --> ⊢ (S2 fun p q => α p q * β p q) = S2 fun p q => SG fun b k => ↑(cnt2 b k p q) * (α p q * (β p q + sg b * β q p) / 4)
  · refine sum_congr rfl fun p hp => sum_congr rfl fun q hq => ?_
    --> p : ℕ;  hp : p ∈ range nP;  q : ℕ;  hq : q ∈ range nP
    --> ⊢ (fun p q => α p q * β p q) p q = (fun p q => …) p q
    trans ca p q*(α p q*β p q/4)+cb p q*(α p q*β q p/4)
    --> ⊢ (fun p q => α p q * β p q) p q = ca p q * (α p q * β p q / 4) + cb p q * (α p q * β q p / 4)
    · rcases T.2.2.2.1 p (mem_range.1 hp) q (mem_range.1 hq) with h|⟨rfl,h⟩
      --> h : ca p q = 4 ∧ cb p q = 0
      · rw [h.1,h.2]; /-> ⊢ (fun p q => α p q * β p q) p q = 4 * (α p q * β p q / 4) + 0 * (α p q * β q p / 4) -/ ring
      --> hq : p ∈ range nP;  h : ca p p + cb p p = 4
      --> ⊢ (fun p q => α p q * β p q) p p = ca p p * (α p p * β p p / 4) + cb p p * (α p p * β p p / 4)
      · rw [← add_mul, h]; /-> ⊢ (fun p q => α p q * β p q) p p = 4 * (α p p * β p p / 4) -/ ring
    --> ⊢ ca p q * (α p q * β p q / 4) + cb p q * (α p q * β q p / 4) = …
    · simp only [ca, cb, sum_mul, ← sum_add_distrib]; /-> ⊢ ∑ x ∈ range 8, ∑ x_1 ∈ range (bn x 0), (↑(cnt2 x x_1 p q) * (α p q * β p q / 4) + ↑(cnt2 x x_1 p q) * sg x * (α p q * β q p / 4)) = … -/ exact sum_congr rfl fun _ _ => sum_congr rfl fun _ _ => by ring
  --> ⊢ (S2 fun p q => SG fun b k => ↑(cnt2 b k p q) * (α p q * (β p q + sg b * β q p) / 4)) = …
  unfold S2 SG
  --> ⊢ ∑ p ∈ range nP, ∑ q ∈ range nP, (fun p q => ∑ b ∈ range 8, ∑ k ∈ range (bn b 0), (fun b k => …) b k) p q = ∑ b ∈ range 8, ∑ k ∈ range (bn b 0), (fun b k => ↑(gw b k) / 4 * YY α b k * YY β b k) b k
  rw [sum_comm_cycle]; refine sum_congr rfl fun b hb => ?_
  --> b : ℕ;  hb : b ∈ range 8
  --> ⊢ ∑ x ∈ range nP, ∑ y ∈ range nP, ∑ k ∈ range (bn b 0), (fun b k => ↑(cnt2 b k x y) * (α x y * (β x y + sg b * β y x) / 4)) b k = …
  rw [sum_comm_cycle]; refine sum_congr rfl fun k hk => ?_
  --> k : ℕ;  hk : k ∈ range (bn b 0)  ⊢ ∑ x ∈ range nP, ∑ y ∈ range nP, … = …
  rcases (T.2.2.1 b (mem_range.1 hb) k (mem_range.1 hk)).2.2.1 with h|h
  --> h : gw b k = 0
  · simp [cnt2,h]
  --> h : gp b k < nP ∧ gq b k < nP
  simp only [cnt2, Nat.cast_add, add_mul, sum_add_distrib]
  --> ⊢ ∑ x ∈ range nP, ∑ x_1 ∈ range nP, ↑(if gp b k = x ∧ gq b k = x_1 then gw b k else 0) * (α x x_1 * (β x x_1 + sg b * β x_1 x) / 4) + ∑ x ∈ range nP, ∑ x_1 ∈ range nP, ↑(if gq b k = x ∧ gp b k = x_1 then gw b k else 0) * (α x x_1 * (β x x_1 + sg b * β x_1 x) / 4) = ↑(gw b k) / 4 * YY α b k * YY β b k
  simp [ite_and, h, YY]; /-> ⊢ ↑(gw b k) * (α (gp b k) (gq b k) * (β (gp b k) (gq b k) + sg b * β (gq b k) (gp b k)) / 4) + ↑(gw b k) * (α (gq b k) (gp b k) * (β (gq b k) (gp b k) + sg b * β (gp b k) (gq b k)) / 4) = ↑(gw b k) / 4 * (α (gp b k) (gq b k) + sg b * α (gq b k) (gp b k)) * (β (gp b k) (gq b k) + sg b * β (gq b k) (gp b k)) -/ rcases sg_cases b with h|h <;> rw [h] <;> ring
def Phi (ρ : ℕ → ℕ → ℕ → ℕ → ℝ) := S4 (fun p q r s => VS p q r s*ρ p q r s) - SG fun b k => gla b k*YY (fun p q => YY (ρ p q) b k) b k
omit F T in
lemma slow_inv (R : Rad.Facts) : Slow fun x : Space => (Wr ‖x‖)⁻¹ := by
  have := slow_Wr.measurable
  --> this : Measurable Wr
  refine .of_bounded (by fun_prop) 0.000001⁻¹ fun x => ?_
  --> x : Space  ⊢ |(Wr ‖x‖)⁻¹| ≤ 1e-6⁻¹
  rw [abs_inv]; /-> ⊢ |Wr ‖x‖|⁻¹ ≤ 1e-6⁻¹ -/ exact inv_anti₀ (by norm_num) ((W_pos R (norm_nonneg x)).trans (le_abs_self _))
lemma pair_le (R : Rad.Facts) {u : Config 2 → ℝ} (hu : Rapid u) : Phi (fun p q r s => (∫ y, ten (fn p) (fn q) y*u y)*∫ y, ten (fn r) (fn s) y*u y) ≤ ∫ y, (om y)⁻¹*u y^2 := by
  obtain ⟨β,hβ⟩ : ∃ β : ℕ → ℕ → ℝ, ∀ p q, ∫ y, ten (fn p) (fn q) y*u y = β p q := ⟨_, fun _ _ => rfl⟩
  have g (b k) : ∫ y, gem b k y*u y = YY β b k := by
    simp only [gem, add_mul, mul_assoc]; /-> ⊢ ∫ (y : Config 2), ten (fn (gp b k)) (fn (gq b k)) y * u y + sg b * (ten (fn (gq b k)) (fn (gp b k)) y * u y) = YY β b k -/ rw [integral_add (by fun_prop) (by fun_prop), integral_const_mul, hβ, hβ, YY]
  choose! c hc using fun b (hb : b<8) => blk T hb (YY β b)
  --> c : ℕ → ℕ → ℝ
  --> hc : ∀ b < 8, quad (bn b 0) (fun k l => Zf b k b l) (YY β b) - ∑ k ∈ range (bn b 0), gla b k * YY β b k ^ 2 ≤ 2 * ∑ k ∈ range (bn b 0), c b k * YY β b k - quad (bn b 0) (Om b) (c b)
  have A : S4 (fun p q r s => VS p q r s*(β p q*β r s)) = ∑ b ∈ range 8, quad (bn b 0) (fun k l => Zf b k b l) (YY β b) := by
    trans S2 fun p q => S2 (fun r s => VS p q r s*β r s)*β p q
    --> ⊢ (S4 fun p q r s => VS p q r s * (β p q * β r s)) = S2 fun p q => (S2 fun r s => VS p q r s * β r s) * β p q
    · simp only [S4, S2, sum_mul]; iterate 4 refine sum_congr rfl fun _ _ => ?_
      --> x✝⁷ : ℕ;  x✝⁶ : x✝⁷ ∈ range nP;  x✝⁵ : ℕ;  x✝⁴ : x✝⁵ ∈ range nP;  x✝³ : ℕ;  x✝² : x✝³ ∈ range nP
      --> x✝¹ : ℕ;  x✝ : x✝¹ ∈ range nP
      --> ⊢ VS x✝⁷ x✝⁵ x✝³ x✝¹ * (β x✝⁷ x✝⁵ * β x✝³ x✝¹) = VS x✝⁷ x✝⁵ x✝³ x✝¹ * β x✝³ x✝¹ * β x✝⁷ x✝⁵
      ring
    --> ⊢ (S2 fun p q => (S2 fun r s => VS p q r s * β r s) * β p q) = …
    rw [gcompl T]; refine sum_congr rfl fun b hb => sum_congr rfl fun k hk => ?_
    --> b : ℕ;  hb : b ∈ range 8;  k : ℕ;  hk : k ∈ range (bn b 0)
    --> ⊢ (fun b k => ↑(gw b k) / 4 * YY (fun p q => S2 fun r s => VS p q r s * β r s) b k * YY β b k) b k = ∑ j ∈ range (bn b 0), YY β b k * (fun k l => Zf b k b l) k j * YY β b j
    have e : gw b k/4*YY (fun p q => S2 fun r s => VS p q r s*β r s) b k = SG fun c l => Zf b k c l*YY β c l := by
      trans S2 fun r s => VY b k r s*β r s
      --> ⊢ ↑(gw b k) / 4 * YY (fun p q => S2 fun r s => VS p q r s * β r s) b k = S2 fun r s => VY b k r s * β r s
      · simp only [YY, VY, ← S2m, ← S2a]; congr 1; ext r s; /-> r s : ℕ  ⊢ ↑(gw b k) / 4 * (VS (gp b k) (gq b k) r s * β r s + sg b * (VS (gq b k) (gp b k) r s * β r s)) = ↑(gw b k) / 4 * (VS (gp b k) (gq b k) r s + sg b * VS (gq b k) (gp b k) r s) * β r s -/ ring
      --> ⊢ (S2 fun r s => VY b k r s * β r s) = SG fun c l => Zf b k c l * YY β c l
      rw [gcompl T]; congr 1; ext c l; congr 1; unfold Zf; split_ifs with h
      --> hc : ∀ b < 8, … ≤ 2 * ∑ k ∈ range (bn b 0), c✝ b k * YY β b k - quad (bn b 0) (Om b) (c✝ b);  c l : ℕ
      --> h : gw b k = 0 ∨ gw c l = 0  ⊢ ↑(gw c l) / 4 * YY (VY b k) c l = 0
      · rcases h with h|h <;> simp [YY, VY, h]
      --> hc : ∀ b < 8, … ≤ 2 * ∑ k ∈ range (bn b 0), c✝ b k * YY β b k - quad (bn b 0) (Om b) (c✝ b);  c l : ℕ
      --> h : ¬(gw b k = 0 ∨ gw c l = 0)
      --> ⊢ ↑(gw c l) / 4 * YY (VY b k) c l = ↑(gw c l) / 4 * (VY b k (gp c l) (gq c l) + sg c * VY b k (gq c l) (gp c l))
      · rfl
    dsimp only; rw [e, SG, sum_eq_single_of_mem b hb, sum_mul]
    --> ⊢ ∑ i ∈ range (bn b 0), Zf b k b i * YY β b i * YY β b k = ∑ j ∈ range (bn b 0), YY β b k * Zf b k b j * YY β b j
    · exact sum_congr rfl fun _ _ => by ring
    --> ⊢ ∀ b_1 ∈ range 8, b_1 ≠ b → ∑ k_1 ∈ range (bn b_1 0), Zf b k b_1 k_1 * YY β b_1 k_1 = 0
    · intro c hc h; refine sum_eq_zero fun l hl => ?_
      --> hc✝ : ∀ b < 8, quad (bn b 0) (fun k l => Zf b k b l) (YY β b) - ∑ k ∈ range (bn b 0), gla b k * YY β b k ^ 2 ≤ 2 * ∑ k ∈ range (bn b 0), c✝ b k * YY β b k - quad (bn b 0) (Om b) (c✝ b)
      --> c : ℕ;  hc : c ∈ range 8;  h : c ≠ b;  l : ℕ;  hl : l ∈ range (bn c 0)  ⊢ Zf b k c l * YY β c l = 0
      rw [mem_range] at *; /-> hb : b < 8;  hk : k < bn b 0;  hc : c < 8;  hl : l < bn c 0 -/ rw [(T.2.2.2.2.1 b hb k hk c hc l hl).resolve_left h.symm, zero_mul]
  have B (b k) : YY (fun p q => YY (fun r s => β p q*β r s) b k) b k = YY β b k^2 := by simp only [YY]; /-> ⊢ β (gp b k) (gq b k) * β (gp b k) (gq b k) + sg b * (β (gp b k) (gq b k) * β (gq b k) (gp b k)) + sg b * (β (gq b k) (gp b k) * β (gp b k) (gq b k) + sg b * (β (gq b k) (gp b k) * β (gq b k) (gp b k))) = (β (gp b k) (gq b k) + sg b * β (gq b k) (gp b k)) ^ 2 -/ ring
  simp only [hβ, Phi, A, B, SG, ← sum_sub_distrib]
  --> ⊢ ∑ x ∈ range 8, (quad (bn x 0) (fun k l => Zf x k x l) (YY β x) - ∑ x_1 ∈ range (bn x 0), gla x x_1 * YY β x x_1 ^ 2) ≤ …
  refine (sum_le_sum fun b hb => hc b (mem_range.1 hb)).trans ?_
  --> ⊢ ∑ i ∈ range 8, (2 * ∑ k ∈ range (bn i 0), c i k * YY β i k - quad (bn i 0) (Om i) (c i)) ≤ …
  obtain ⟨G,hG⟩ : ∃ G : Config 2 → ℝ, G = fun y => ∑ b ∈ range 8, ∑ k ∈ range (bn b 0), c b k*gem b k y := ⟨_, rfl⟩
  have gr : Rapid G := by rw [hG]; /-> ⊢ Rapid fun y => ∑ b ∈ range 8, ∑ k ∈ range (bn b 0), c b k * gem b k y -/ fun_prop
  have gl {v} (hv : Rapid v) : ∫ y, G y*v y = SG fun b k => c b k*∫ y, gem b k y*v y := by
    simp only [hG, sum_mul, mul_assoc, SG]; /-> ⊢ ∫ (y : Config 2), ∑ x ∈ range 8, ∑ x_1 ∈ range (bn x 0), c x x_1 * (gem x x_1 y * v y) = ∑ x ∈ range 8, ∑ x_1 ∈ range (bn x 0), c x x_1 * ∫ (y : Config 2), gem x x_1 y * v y -/ simp (disch := fun_prop) only [integral_finsetSum, integral_const_mul]
  have e : ∫ y, G y*(om y*G y) = ∑ b ∈ range 8, quad (bn b 0) (Om b) (c b) := by
    rw [gl (by fun_prop)]; refine sum_congr rfl fun b hb => sum_congr rfl fun k hk => ?_
    --> b : ℕ;  hb : b ∈ range 8;  k : ℕ;  hk : k ∈ range (bn b 0)
    --> ⊢ (fun b k => c b k * ∫ (y : Config 2), gem b k y * (om y * G y)) b k = ∑ j ∈ range (bn b 0), c b k * Om b k j * c b j
    simp only [show ∀ y, gem b k y*(om y*G y) = G y*(gem b k y*om y) from fun _ => by ring]
    --> ⊢ c b k * ∫ (y : Config 2), G y * (gem b k y * om y) = ∑ j ∈ range (bn b 0), c b k * Om b k j * c b j
    rw [gl (by fun_prop), SG, sum_eq_single_of_mem b hb, mul_sum]
    --> ⊢ ∑ i ∈ range (bn b 0), c b k * (c b i * ∫ (y : Config 2), gem b i y * (gem b k y * om y)) = …
    · refine sum_congr rfl fun l hl => ?_
      --> l : ℕ;  hl : l ∈ range (bn b 0)
      --> ⊢ c b k * (c b l * ∫ (y : Config 2), gem b l y * (gem b k y * om y)) = c b k * Om b k l * c b l
      rw [mem_range] at *; simp only [show ∀ a b y, gem a b y*(gem a k y*om y) = om y*(gem a k y*gem a b y) from fun _ _ _ => by ring]
      --> hb : b < 8;  hk : k < bn b 0;  hl : l < bn b 0
      --> ⊢ c b k * (c b l * ∫ (y : Config 2), om y * (gem b k y * gem b l y)) = c b k * Om b k l * c b l
      rw [gem_orth F T hb hk hb hl, if_pos rfl]; /-> ⊢ c b k * (c b l * Om b k l) = c b k * Om b k l * c b l -/ ring
    --> ⊢ ∀ b_1 ∈ range 8, b_1 ≠ b → ∑ k_1 ∈ range (bn b_1 0), c b_1 k_1 * ∫ (y : Config 2), gem b_1 k_1 y * (gem b k y * om y) = 0
    · intro d hd h; refine sum_eq_zero fun l hl => ?_
      --> d : ℕ;  hd : d ∈ range 8;  h : d ≠ b;  l : ℕ;  hl : l ∈ range (bn d 0)
      --> ⊢ c d l * ∫ (y : Config 2), gem d l y * (gem b k y * om y) = 0
      rw [mem_range] at *; simp only [← mul_assoc, mul_comm _ (om _)]; /-> hb : b < 8;  hk : k < bn b 0;  hd : d < 8;  hl : l < bn d 0  ⊢ c d l * ∫ (y : Config 2), om y * gem d l y * gem b k y = 0 -/ simp only [mul_assoc, gem_orth F T hd hl hb hk, if_neg h, mul_zero]
  have e2 := gl hu; simp only [g, SG] at e2
  --> e2 : ∫ (y : Config 2), G y * u y = ∑ x ∈ range 8, ∑ x_1 ∈ range (bn x 0), c x x_1 * YY β x x_1
  rw [sum_sub_distrib, ← mul_sum, ← e, ← e2, ← integral_const_mul, ← integral_sub (by fun_prop) (by fun_prop)]
  --> ⊢ ∫ (a : Config 2), 2 * (G a * u a) - G a * (om a * G a) ≤ ∫ (y : Config 2), (om y)⁻¹ * u y ^ 2
  have sl : Slow fun y : Config 2 => (om y)⁻¹ := (slow_inv R).comp (A := fun y : Config 2 => y 0-y 1) (by fun_prop)
  refine integral_mono (by fun_prop) (sl.weight.mul_rapid (by fun_prop)).integrable fun y => ?_
  --> y : Config 2  ⊢ 2 * (G y * u y) - G y * (om y * G y) ≤ (om y)⁻¹ * u y ^ 2
  have : 0 < om y := lt_of_lt_of_le (by norm_num) (W_pos R (norm_nonneg _))
  dsimp only; rw [le_inv_mul_iff₀ this]; /-> ⊢ om y * (2 * (G y * u y) - G y * (om y * G y)) ≤ u y ^ 2 -/ linarith [sq_nonneg (u y-om y*G y)]
end
end

-- Module Low
def Low.Facts : Prop :=
  (Numerics.«nP» ≤ Numerics.«nO») ∧
  (∀ «p» : ℕ, «p» < Numerics.«nO» → ((Numerics.«FS» «p» «p») ≤ (1 : ℝ))) ∧
  (Numerics.psd ((2 : ℕ) * Numerics.«nP») fun «i» «j» : ℕ => ((Numerics.«kd» «i» «j») - ((Numerics.«kd» («i» % (2 : ℕ)) («j» % (2 : ℕ))) * (Numerics.«FS» («i» / (2 : ℕ)) («j» / (2 : ℕ)))))) ∧
  (Numerics.psd Numerics.«nF» fun «i» «j» : ℕ => (((Numerics.«MM» «i» «j») - (if ((«i» < Numerics.«nP») ∧ («j» < Numerics.«nP»)) then (Numerics.«sosH» «i» «j») else (0 : ℝ))) - (if («i» = «j») then (Numerics.«teps» «i») else (0 : ℝ)))) ∧
  True
section
noncomputable section
open QM Numerics Finset Real SO
open Fock (destroy)
variable {ψ : Config 6 → ℝ}
def G1 (ψ : Config 6 → ℝ) (p q : ℕ) := ∑ s ∈ range 2, spinRdm₁ 3 ψ s (fn p) (fn q)
def G2 (ψ : Config 6 → ℝ) (p q r s : ℕ) := ∑ a ∈ range 2, ∑ b ∈ range 2, spinRdm₂ 3 ψ a b (fn p) (fn q) (fn r) (fn s)
lemma Phi_sum {ι} (t : Finset ι) (ρ : ι → ℕ → ℕ → ℕ → ℕ → ℝ) : Phi (fun p q r s => ∑ i ∈ t, ρ i p q r s) = ∑ i ∈ t, Phi (ρ i) := by
  induction t using Finset.cons_induction with
  --> ⊢ (Phi fun p q r s => ∑ i ∈ ∅, ρ i p q r s) = ∑ i ∈ ∅, Phi (ρ i)
  | empty => simp [Phi,S4,SG,YY]
  --> a : ι;  h✝ : a ∉ t;  ih : (Phi fun p q r s => ∑ i ∈ t, ρ i p q r s) = ∑ i ∈ t, Phi (ρ i)
  --> ⊢ (Phi fun p q r s => ∑ i ∈ cons a t h✝, ρ i p q r s) = ∑ i ∈ cons a t h✝, Phi (ρ i)
  | cons a t _ ih => simp only [sum_cons, ← ih]; simp only [Phi,S4,SG,YY,mul_add,sum_add_distrib]; ring
lemma two_le (F : AO.Facts) (R : Rad.Facts) (T : Two.Facts) (h : Test ψ) : Phi (G2 ψ) ≤ 2*∑ i, ∑ j ∈ Iio i, ∫ x, (Wr ‖x i-x j‖)⁻¹*ψ x^2 := by
  have := sum_pairs_by_spin 3 fun i j : Fin 6 => ∫ x, (Wr ‖x i-x j‖)⁻¹*ψ x^2
  --> this : ∑ i, ∑ j < i, ((∫ (x : Config 6), (Wr ‖x i - x j‖)⁻¹ * ψ x ^ 2) + ∫ (x : Config 6), (Wr ‖x j - x i‖)⁻¹ * ψ x ^ 2) = ∑ s ∈ range 2, ∑ t ∈ range 2, ∑ i with spin 3 i = s, ∑ j with spin 3 j = t ∧ j ≠ i, ∫ (x : Config 6), (Wr ‖x i - x j‖)⁻¹ * ψ x ^ 2
  refine le_trans ?_ (this.ge.trans_eq ?_); swap
  --> ⊢ ∑ i, ∑ j < i, ((∫ (x : Config 6), (Wr ‖x i - x j‖)⁻¹ * ψ x ^ 2) + ∫ (x : Config 6), (Wr ‖x j - x i‖)⁻¹ * ψ x ^ 2) = …
  · simp only [mul_sum]; refine sum_congr rfl fun i _ => sum_congr rfl fun j _ => ?_
    --> i : Fin 6;  x✝¹ : i ∈ univ;  j : Fin 6;  x✝ : j ∈ Iio i
    --> ⊢ (∫ (x : Config 6), (Wr ‖x i - x j‖)⁻¹ * ψ x ^ 2) + ∫ (x : Config 6), (Wr ‖x j - x i‖)⁻¹ * ψ x ^ 2 = 2 * ∫ (x : Config 6), (Wr ‖x i - x j‖)⁻¹ * ψ x ^ 2
    simp only [two_mul]; congr 2; ext x; /-> x : Config 6  ⊢ (Wr ‖x j - x i‖)⁻¹ * ψ x ^ 2 = (Wr ‖x i - x j‖)⁻¹ * ψ x ^ 2 -/ rw [norm_sub_rev]
  --> ⊢ Phi (G2 ψ) ≤ ∑ s ∈ range 2, ∑ t ∈ range 2, ∑ i with spin 3 i = s, ∑ j with spin 3 j = t ∧ j ≠ i, …
  unfold G2 spinRdm₂; simp only [Phi_sum]
  --> ⊢ (∑ x ∈ range 2, ∑ x_1 ∈ range 2, ∑ x with spin 3 x = x, ∑ i with spin 3 i = x_1 ∧ i ≠ x, Phi fun p q r s => rdm₂ ψ x i (fun y => fn p (y 0) * fn q (y 1)) fun y => fn r (y 0) * fn s (y 1)) ≤ …
  refine sum_le_sum fun _ _ => sum_le_sum fun _ _ => sum_le_sum fun i _ => sum_le_sum fun j hj => ?_
  --> x✝⁴ : ℕ;  x✝³ : x✝⁴ ∈ range 2;  x✝² : ℕ;  x✝¹ : x✝² ∈ range 2;  i : Fin 6
  --> x✝ : i ∈ {i | spin 3 i = x✝⁴};  j : Fin 6;  hj : j ∈ {j | spin 3 j = x✝² ∧ j ≠ i}
  --> ⊢ (Phi fun p q r s => rdm₂ ψ i j (fun y => fn p (y 0) * fn q (y 1)) fun y => fn r (y 0) * fn s (y 1)) ≤ …
  have inj := Slice.injective_pair (mem_filter.1 hj).2.2.symm
  --> inj : Function.Injective ![i, j]
  have sl : Slow fun y : Config 2 => (om y)⁻¹ := (slow_inv R).comp (A := fun y : Config 2 => y 0-y 1) (by fun_prop)
  have L (p q r s) := (Slice.several _ inj).lifts_overlaps h.rapid (tf_rapid p q).weight (tf_rapid r s).weight
  --> L : ∀ (p q r s : ℕ), (Slice.several ![i, j] inj).Lifts ψ (fun u => (∫ (y : Config (Nat.succ 0).succ), ten (fn p) (fn q) y * u y) * ∫ (y : Config (Nat.succ 0).succ), ten (fn r) (fn s) y * u y) ((Slice.several ![i, j] inj).rdm ψ (ten (fn p) (fn q)) (ten (fn r) (fn s)))
  have Y (p q b k) := (L p q (gp b k) (gq b k)).add ((L p q (gq b k) (gp b k)).const_mul (sg b))
  have := ((Slice.Lifts.sum (range nP) fun p _ => .sum (range nP) fun q _ => .sum (range nP) fun r _ => .sum (range nP) fun s _ => (L p q r s).const_mul (VS p q r s)).sub
    (.sum (range 8) fun b _ => .sum (range (bn b 0)) fun k _ => ((Y (gp b k) (gq b k) b k).add ((Y (gq b k) (gp b k) b k).const_mul (sg b))).const_mul (gla b k))).le
    ((Slice.several _ inj).lifts_mean h.rapid sl.weight) fun x => pair_le F T R (Slice.test _ h x).rapid
  simp only [Slice.pair_rdm] at this
  exact this
lemma tail_le (h : Test ψ) (hP : Pauli 3 ψ) {p q} (hq : ip (fn q) (fn q) ≤ 1) {s : ℝ} (hs : s=1 ∨ s= -1) :
    G2 ψ p q p q+s*G2 ψ p q q p+s*(G2 ψ q p p q+s*G2 ψ q p q p) ≤ 2*((3-s)*G1 ψ p p) := by
  simp only [G2, G1, s2, ← Fock.inner_destroy₂ _ _ hP h.rapid (fn_rapid _) (fn_rapid _) (fn_rapid _) (fn_rapid _), ← Fock.inner_destroy₁ _ hP h.rapid (fn_rapid _) (fn_rapid _)]
  generalize Fock.embed 3 ψ = Ψ
  --> Ψ : Fock  ⊢ (long)
  have c (a b) := Fock.destroy_destroy (f := fn p) (g := fn q) a b Ψ
  --> c : ∀ (a b : ℕ), (destroy a (fn p)) ((destroy b (fn q)) Ψ) = -(destroy b (fn q)) ((destroy a (fn p)) Ψ)
  --> ⊢ (long)
  have n (a u) : inner ℝ (destroy a (fn q) u) (destroy a (fn q) u) ≤ inner ℝ u u := by
    have := real_inner_self_nonneg (x := Fock.create a (fn q) u)
    --> this : 0 ≤ inner ℝ ((Fock.create a (fn q)) u) ((Fock.create a (fn q)) u)
    rw [Fock.inner_create, Fock.destroy_create _ _ _ (fn_rapid _) (fn_rapid _), if_pos rfl, inner_sub_right, real_inner_smul_right, real_inner_comm (Fock.create _ _ _), Fock.inner_create] at this
    --> this : 0 ≤ (∫ (y : Space), fn q y * fn q y) * inner ℝ u u - inner ℝ ((destroy a (fn q)) u) ((destroy a (fn q)) u)
    unfold ip at hq
    --> hq : ∫ (x : Space), fn q x * fn q x ≤ 1
    linarith [mul_le_mul_of_nonneg_right hq (real_inner_self_nonneg (x := u))]
  have N (a b) := n a (destroy b (fn p) Ψ)
  --> N : ∀ (a b : ℕ), inner ℝ ((destroy a (fn q)) ((destroy b (fn p)) Ψ)) ((destroy a (fn q)) ((destroy b (fn p)) Ψ)) ≤ inner ℝ ((destroy b (fn p)) Ψ) ((destroy b (fn p)) Ψ)
  --> ⊢ (long)
  have a := real_inner_self_nonneg (x := destroy 0 (fn q) (destroy 1 (fn p) Ψ) + s • destroy 1 (fn q) (destroy 0 (fn p) Ψ))
  --> a : 0 ≤ inner ℝ ((destroy 0 (fn q)) ((destroy 1 (fn p)) Ψ) + s • (destroy 1 (fn q)) ((destroy 0 (fn p)) Ψ)) ((destroy 0 (fn q)) ((destroy 1 (fn p)) Ψ) + s • (destroy 1 (fn q)) ((destroy 0 (fn p)) Ψ))
  --> ⊢ (long)
  simp only [inner_add_left, inner_add_right, real_inner_smul_left, real_inner_smul_right] at a
  --> a : 0 ≤ inner ℝ ((destroy 0 (fn q)) ((destroy 1 (fn p)) Ψ)) ((destroy 0 (fn q)) ((destroy 1 (fn p)) Ψ)) + s * inner ℝ ((destroy 1 (fn q)) ((destroy 0 (fn p)) Ψ)) ((destroy 0 (fn q)) ((destroy 1 (fn p)) Ψ)) + (s * inner ℝ ((destroy 0 (fn q)) ((destroy 1 (fn p)) Ψ)) ((destroy 1 (fn q)) ((destroy 0 (fn p)) Ψ)) + s * (s * inner ℝ ((destroy 1 (fn q)) ((destroy 0 (fn p)) Ψ)) ((destroy 1 (fn q)) ((destroy 0 (fn p)) Ψ))))
  --> ⊢ (long)
  simp only [c, inner_neg_left, inner_neg_right]
  rcases hs with rfl|rfl <;> linarith [N 0 0, N 0 1, N 1 0, N 1 1]
lemma onebody_le (F : AO.Facts) (R : Rad.Facts) (O : One.Facts) (h : Test ψ) (i) : ∑ p ∈ range nF, ∑ q ∈ range nF, MM p q*rdm₁ ψ i (fn p) (fn q) ≤
    th 2*((∫ x, gradSqOf i ψ x)/2) + (∫ x, Vz 2 (x i)*ψ x^2) + opar 3*∫ x, ψ x^2 := by
  have := (Slice.Lifts.sum (range nF) fun p _ => .sum (range nF) fun q _ => ((Slice.one i).lifts_overlaps h.rapid (fn_rapid p).weight (fn_rapid q).weight).const_mul (MM p q)).le
    (((((lifts_gradSq h i (Weight.const 1)).div_const 2).const_mul (th 2)).add ((Slice.one i).lifts_mean h.rapid (slow_Vz 2).weight)).add (((Slice.one i).lifts_sq h.rapid).const_mul (opar 3))) fun x => by
      --> x : Config 6
      --> ⊢ ∑ a ∈ range nF, ∑ a_1 ∈ range nF, MM a a_1 * ((∫ (y : Space), fn a y * (fun y => ψ ((Slice.one i).put x y)) y) * ∫ (y : Space), fn a_1 y * (fun y => ψ ((Slice.one i).put x y)) y) ≤ (th 2 * ((∫ (y : Space), 1 * gradSq (fun y => ψ ((Slice.one i).put x y)) y) / 2) + ∫ (y : Space), Vz 2 y * (fun y => ψ ((Slice.one i).put x y)) y ^ 2) + opar 3 * ∫ (y : Space), (fun y => ψ ((Slice.one i).put x y)) y ^ 2
      have t := ((Slice.one i).test h x).trial
      --> t : Trial fun y => ψ ((Slice.one i).put x y)
      have := step3 F R O t
      --> this : (quad nF MM fun i_1 => ip (fn i_1) fun y => ψ ((Slice.one i).put x y)) ≤ (Qz 2 (fun y => ψ ((Slice.one i).put x y)) fun y => ψ ((Slice.one i).put x y)) + opar 3 * ip (fun y => ψ ((Slice.one i).put x y)) fun y => ψ ((Slice.one i).put x y)
      rw [Qz, form₁_self (by fun_prop) t] at this
      --> this : … ≤ (th 2 * ((∫ (x_1 : Space), gradSq … x_1) / 2 + ∫ (x_1 : Space), 0 * ψ ((Slice.one i).put x x_1) ^ 2) + ∫ (x_1 : Space), Vz 2 x_1 * (ψ ((Slice.one i).put x x_1) * ψ ((Slice.one i).put x x_1))) + …
      simpa only [quad, ip, zero_mul, integral_zero, add_zero, one_mul, sq, mul_assoc, mul_left_comm _ (MM _ _)] using this
  --> this : ∑ a ∈ range nF, ∑ a_1 ∈ range nF, MM a a_1 * (Slice.one i).rdm ψ (fn a) (fn a_1) ≤ (th 2 * ((∫ (x : Config 6), 1 * gradSqOf i ψ x) / 2) + ∫ (x : Config 6), Vz 2 ((Slice.one i).get x) * ψ x ^ 2) + opar 3 * ∫ (x : Config 6), ψ x ^ 2
  simpa using this
lemma rdm_le (F : AO.Facts) (S : Sos.Facts) (T : Two.Facts) (L : Low.Facts) (h : Test ψ) (hP : Pauli 3 ψ) (hn : ∫ x, ψ x^2 = 1) :
    -sosC ≤ ∑ i, ∑ p ∈ range nF, ∑ q ∈ range nF, MM p q*rdm₁ ψ i (fn p) (fn q) + Phi (G2 ψ)/2 := by
  obtain ⟨m,m1,m2⟩ := exists_spinOrbitals (n := 2*nP) (f := fun i => fn (i/2)) (·%2) (by omega) hP h.rapid hn (fun _ _ => fn_rapid _)
    (psd_congr L.2.2.1 fun i _ j _ => by simp [kd, SpinOrbitals.δ, FS_eq F, ip])
  --> m : SpinOrbitals (fun x => x % 2) (spinCount 6 3)
  --> m1 : ∀ p < 2 * nP, ∀ q < 2 * nP, p % 2 = q % 2 → m.γ p q = spinRdm₁ 3 ψ (p % 2) (fn (p / 2)) (fn (q / 2))
  --> m2 : ∀ p < 2 * nP, ∀ q < 2 * nP, ∀ r < 2 * nP, ∀ s < 2 * nP, p % 2 = r % 2 → q % 2 = s % 2 → m.Γ p q r s = spinRdm₂ 3 ψ (p % 2) (q % 2) (fn (p / 2)) (fn (q / 2)) (fn (r / 2)) (fn (s / 2))
  have d {s p} (a : s ∈ range 2) (b : p ∈ range nP) : md s p < 2*nP ∧ md s p%2=s ∧ md s p/2=p := by rw [mem_range] at *; unfold md; /-> a : s < 2;  b : p < nP  ⊢ 2 * p + s < 2 * nP ∧ (2 * p + s) % 2 = s ∧ (2 * p + s) / 2 = p -/ omega
  have A := sos m S
  --> A : 0 ≤ (sosC + S2 fun p q => sosH p q * g1 m p q) + S4 fun p q r s => sosV p q r s * g2 m p q r s
  have e1 : S2 (fun p q => sosH p q*g1 m p q) = S2 fun p q => sosH p q*G1 ψ p q :=
    sum_congr rfl fun p hp => sum_congr rfl fun q hq => congrArg _ (sum_congr rfl fun s hs => by rw [m1] <;> simp only [d hs hp, d hs hq])
  have e2 : S4 (fun p q r s => VS p q r s*g2 m p q r s) = S4 fun p q r s => VS p q r s*G2 ψ p q r s :=
    sum_congr rfl fun p hp => sum_congr rfl fun q hq => sum_congr rfl fun r hr => sum_congr rfl fun s hs => congrArg _ (sum_congr rfl fun a ha => sum_congr rfl fun b hb => by rw [m2] <;> simp only [d ha hp, d hb hq, d ha hr, d hb hs])
  have e3 : S4 (fun p q r s => sosV q p s r*g2 m p q r s) = S4 fun p q r s => sosV p q r s*g2 m p q r s := by
    rw [w1,w3]; congr 1; ext p q r s; /-> p q r s : ℕ  ⊢ sosV p q r s * g2 m q p s r = sosV p q r s * g2 m p q r s -/ rw [g2s]
  conv_lhs at e2 => simp only [VS, add_mul, S4a, e3]
  --> e2 : ((S4 fun p q r s => sosV p q r s * g2 m p q r s) + S4 fun p q r s => sosV p q r s * g2 m p q r s) = …
  have oF : nO ≤ nF := Nat.le_add_right _ _
  have B : SG (fun b k => gla b k*YY (fun p q => YY (G2 ψ p q) b k) b k) ≤ 2*∑ p ∈ range nF, teps p*G1 ψ p p := by
    simp only [teps, sum_mul, mul_sum, SG]
    --> ⊢ ∑ x ∈ range 8, ∑ x_1 ∈ range (bn x 0), gla x x_1 * YY (fun p q => YY (G2 ψ p q) x x_1) x x_1 ≤ ∑ x ∈ range nF, ∑ x_1 ∈ range 8, ∑ i ∈ range (bn x_1 0), 2 * ((3 - sg x_1) * ((if gp x_1 i = x then gmu x_1 i 0 else 0) + if gq x_1 i = x then gmu x_1 i 1 else 0) * G1 ψ x x)
    rw [sum_comm (s := range nF)]; refine sum_le_sum fun b hb => ?_
    --> b : ℕ;  hb : b ∈ range 8
    --> ⊢ ∑ x ∈ range (bn b 0), gla b x * YY (fun p q => YY (G2 ψ p q) b x) b x ≤ ∑ x ∈ range nF, ∑ i ∈ range (bn b 0), 2 * ((3 - sg b) * ((if gp b i = x then gmu b i 0 else 0) + if gq b i = x then gmu b i 1 else 0) * G1 ψ x x)
    rw [sum_comm]; refine sum_le_sum fun k hk => ?_
    --> k : ℕ;  hk : k ∈ range (bn b 0)
    --> ⊢ gla b k * YY (fun p q => YY (G2 ψ p q) b k) b k ≤ ∑ x ∈ range nF, 2 * ((3 - sg b) * ((if gp b k = x then gmu b k 0 else 0) + if gq b k = x then gmu b k 1 else 0) * G1 ψ x x)
    obtain ⟨p,q,-,x,y,-⟩ := T.2.2.1 b (mem_range.1 hb) k (mem_range.1 hk)
    --> p : gp b k < nO;  q : gq b k < nO;  x : 0 ≤ gmu b k 0;  y : 0 ≤ gmu b k 1
    have u := mul_le_mul_of_nonneg_left (tail_le (p := gp b k) h hP (FS_eq F _ _ ▸ L.2.1 _ q) (sg_cases b)) x
    --> u : gmu b k 0 * (G2 ψ (gp b k) (gq b k) (gp b k) (gq b k) + sg b * G2 ψ (gp b k) (gq b k) (gq b k) (gp b k) + sg b * (G2 ψ (gq b k) (gp b k) (gp b k) (gq b k) + sg b * G2 ψ (gq b k) (gp b k) (gq b k) (gp b k))) ≤ gmu b k 0 * (2 * ((3 - sg b) * G1 ψ (gp b k) (gp b k)))
    have v := mul_le_mul_of_nonneg_left (tail_le (p := gq b k) h hP (FS_eq F _ _ ▸ L.2.1 _ p) (sg_cases b)) y
    --> v : gmu b k 1 * (G2 ψ (gq b k) (gp b k) (gq b k) (gp b k) + sg b * G2 ψ (gq b k) (gp b k) (gp b k) (gq b k) + sg b * (G2 ψ (gp b k) (gq b k) (gq b k) (gp b k) + sg b * G2 ψ (gp b k) (gq b k) (gp b k) (gq b k))) ≤ gmu b k 1 * (2 * ((3 - sg b) * G1 ψ (gq b k) (gq b k)))
    simp only [mul_add, add_mul, sum_add_distrib, mul_ite, ite_mul, mul_zero, zero_mul, sum_ite_eq, mem_range, p.trans_le oF, q.trans_le oF, if_true, YY, gla]
    rcases sg_cases b with e|e <;> rw [e] at u v ⊢ <;> linarith
  have sb (p q) : ∑ i, rdm₁ ψ i (fn p) (fn q) = G1 ψ p q := sum_by_spin 3 _
  have sw (M : ℕ → ℕ → ℝ) : ∑ i, ∑ p ∈ range nF, ∑ q ∈ range nF, M p q*rdm₁ ψ i (fn p) (fn q) = ∑ p ∈ range nF, ∑ q ∈ range nF, M p q*G1 ψ p q := by
    simp only [← sb, mul_sum]; /-> ⊢ … = ∑ x ∈ range nF, ∑ x_1 ∈ range nF, ∑ i, M x x_1 * rdm₁ ψ i (fn x) (fn x_1) -/ exact sum_comm_cycle.symm
  have C (s) := (sum_spinRdm₁_mem s hP h.rapid (fun a _ => fn_rapid a) L.2.2.2.1).1
  --> C : ∀ (s : ℕ), 0 ≤ ∑ a ∈ range nF, ∑ b ∈ range nF, ((MM a b - if a < nP ∧ b < nP then sosH a b else 0) - if a = b then teps a else 0) * spinRdm₁ 3 ψ s (fn a) (fn b)
  have C2 := add_nonneg (C 0) (C 1)
  --> C2 : 0 ≤ ∑ a ∈ range nF, ∑ b ∈ range nF, ((MM a b - if a < nP ∧ b < nP then sosH a b else 0) - if a = b then teps a else 0) * spinRdm₁ 3 ψ 0 (fn a) (fn b) + ∑ a ∈ range nF, ∑ b ∈ range nF, ((MM a b - if a < nP ∧ b < nP then sosH a b else 0) - if a = b then teps a else 0) * spinRdm₁ 3 ψ 1 (fn a) (fn b)
  have g (p q) : spinRdm₁ 3 ψ 0 (fn p) (fn q)+spinRdm₁ 3 ψ 1 (fn p) (fn q) = G1 ψ p q := by rw [G1,s2]
  simp only [← sum_add_distrib, ← mul_add, g] at C2
  --> C2 : 0 ≤ ∑ x ∈ range nF, ∑ x_1 ∈ range nF, ((MM x x_1 - if x < nP ∧ x_1 < nP then sosH x x_1 else 0) - if x = x_1 then teps x else 0) * G1 ψ x x_1
  have fl (f : ℕ → ℝ) : ∑ p ∈ range nF, (if p<nP then f p else 0) = ∑ p ∈ range nP, f p := by
    rw [← sum_filter]; congr 1; ext p; have := L.1; simp; /-> p : ℕ;  this : nP ≤ nO  ⊢ p < nP → p < nF -/ omega
  simp only [sub_mul, sum_sub_distrib, ite_mul, zero_mul, ite_and, sum_ite_irrel, sum_const_zero, fl, sum_ite_eq] at C2
  --> C2 : 0 ≤ ∑ x ∈ range nF, ∑ x_1 ∈ range nF, MM x x_1 * G1 ψ x x_1 - ∑ p ∈ range nP, ∑ p_1 ∈ range nP, sosH p p_1 * G1 ψ p p_1 - ∑ x ∈ range nF, if x ∈ range nF then teps x * G1 ψ x x else 0
  simp +contextual only [if_true] at C2
  --> C2 : 0 ≤ … - ∑ x ∈ range nF, teps x * G1 ψ x x
  rw [sw, Phi]; rw [e1, S2] at A; /-> A : 0 ≤ sosC + ∑ p ∈ range nP, ∑ q ∈ range nP, sosH p q * G1 ψ p q + S4 fun p q r s => sosV p q r s * g2 m p q r s  ⊢ -sosC ≤ ∑ p ∈ range nF, ∑ q ∈ range nF, MM p q * G1 ψ p q + ((S4 fun p q r s => VS p q r s * G2 ψ p q r s) - SG fun b k => gla b k * YY (fun p q => YY (G2 ψ p q) b k) b k) / 2 -/ linarith
lemma nuc_eq : nuclei = [(2, zp (cz 1)), (4, zp (cz 0))] := by simp [nuclei, zp, cz]
lemma zp_norm (z) : ‖zp z‖ = |z| := by rw [← sqrt_sq (norm_nonneg _), nsq]; simp [sqrt_sq_eq_abs]
lemma nuc_d : ‖zp (cz 1)-zp (cz 0)‖ = 7.929 := by rw [zp_sub, zp_norm]; /-> ⊢ |cz 1 - cz 0| = 7.929 -/ norm_num [cz]
lemma nuc_rep : nuclearRepulsion nuclei = 8/7.929 := by norm_num [nuc_eq, nuclearRepulsion, nuc_d]
lemma ptw (R : Rad.Facts) : ∀ᵐ x : Config 6, lowE+sosC+6*opar 3 + ∑ i, (Vz 2 (x i) - 0.000004*(1/‖x i-zp (cz 0)‖^2) - 0.000002*(1/‖x i-zp (cz 1)‖^2) + ∑ j ∈ Iio i, (Wr ‖x i-x j‖)⁻¹) ≤ (molecule 6 3 nuclei).potential x := by
  filter_upwards [ae_distinct, ae_all_iff.2 fun c : ℕ => ae_all_iff.2 fun i : Fin 6 => ae_particle (volume.ae_ne (zp (cz c))) i] with x h k
  --> x : Config 6;  h : ∀ (i j : Fin 6), i ≠ j → x i ≠ x j;  k : ∀ (i : ℕ) (i_1 : Fin 6), x i_1 ≠ zp (cz i)
  have P : PosKernel fun x y : Space => Kr ‖x-y‖ := PosKernel.sum (s := range nK) fun t _ => (posKernel_gaussian (Ka_nn t)).const_mul (show 0 ≤ Kc t from abs_nonneg _)
  have A := P.onsager x (range 2) qs fun c => zp (cz c)
  --> A : ∑ i, (∑ a ∈ range 2, qs a * Kr ‖x i - zp (cz a)‖ - Kr ‖x i - x i‖ / 2) - (∑ a ∈ range 2, ∑ b ∈ range 2, qs a * Kr ‖zp (cz a) - zp (cz b)‖ * qs b) / 2 ≤ ∑ i, ∑ j < i, Kr ‖x i - x j‖
  have B := sum_le_sum (s := univ) fun i _ => sum_le_sum (s := Iio i) fun j hj => W_le R (norm_pos_iff.2 (sub_ne_zero.2 (h i j (mem_Iio.1 hj).ne')))
  --> B : ∑ i, ∑ i_1 < i, ((Wr ‖x i - x i_1‖)⁻¹ + Kr ‖x i - x i_1‖) ≤ ∑ i, ∑ i_1 < i, (1 / ‖x i - x i_1‖ + 1000001e-9)
  have C (c hc) := sum_le_sum (s := univ) fun i _ => V_le R c hc (norm_pos_iff.2 (sub_ne_zero.2 (k c i)))
  --> C : ∀ c < 2, ∑ i, Vr c ‖x i - zp (cz c)‖ ≤ ∑ i, (Zn c / 1000000 / ‖x i - zp (cz c)‖ ^ 2 - Zn c / ‖x i - zp (cz c)‖ + qs c * Kr ‖x i - zp (cz c)‖ + 1e-6)
  have C0 := C 0 two_pos; have C1 := C 1 one_lt_two
  --> C0 : ∑ i, Vr 0 ‖x i - zp (cz 0)‖ ≤ ∑ i, (Zn 0 / 1000000 / ‖x i - zp (cz 0)‖ ^ 2 - Zn 0 / ‖x i - zp (cz 0)‖ + qs 0 * Kr ‖x i - zp (cz 0)‖ + 1e-6)
  --> C1 : ∑ i, Vr 1 ‖x i - zp (cz 1)‖ ≤ ∑ i, (Zn 1 / 1000000 / ‖x i - zp (cz 1)‖ ^ 2 - Zn 1 / ‖x i - zp (cz 1)‖ + qs 1 * Kr ‖x i - zp (cz 1)‖ + 1e-6)
  have n (a : ℝ) : ∑ i : Fin 6, ∑ j ∈ Iio i, a = 15*a := by simp [Fin.sum_univ_succ]; /-> ⊢ a + ((1 + 1) * a + ((1 + 1 + 1) * a + ((1 + 1 + 1 + 1) * a + (1 + 1 + 1 + 1 + 1) * a))) = 15 * a -/ ring
  simp only [sum_add_distrib, n] at B
  --> B : ∑ x_1, ∑ x_2 < x_1, (Wr ‖x x_1 - x x_2‖)⁻¹ + ∑ x_1, ∑ x_2 < x_1, Kr ‖x x_1 - x x_2‖ ≤ ∑ x_1, ∑ x_2 < x_1, 1 / ‖x x_1 - x x_2‖ + 15 * 1000001e-9
  simp only [s2, sub_self, norm_zero, norm_sub_rev (zp (cz 0)) (zp (cz 1)), nuc_d] at A
  --> A : ∑ x_1, (qs 0 * Kr ‖x x_1 - zp (cz 0)‖ + qs 1 * Kr ‖x x_1 - zp (cz 1)‖ - Kr 0 / 2) - (qs 0 * Kr 0 * qs 0 + qs 0 * Kr 7.929 * qs 1 + (qs 1 * Kr 7.929 * qs 0 + qs 1 * Kr 0 * qs 1)) / 2 ≤ ∑ i, ∑ j < i, Kr ‖x i - x j‖
  simp only [molecule, nuc_rep, coulomb, lowE, show Kn = Kr from rfl]
  --> ⊢ 8 / 7.929 - ((qs 0 ^ 2 + qs 1 ^ 2) / 2 + 3) * Kr 0 - qs 0 * qs 1 * Kr 7.929 - 15013e-6 - 6 * (sh 2 + opar 3) - sosC + sosC + 6 * opar 3 + … ≤ ∑ i, (∑ j < i, 1 / ‖x i - x j‖ - (List.map (fun n => n.1 / ‖x i - n.2‖) nuclei).sum) + 8 / 7.929
  simp [nuc_eq, Vz, Vn, lA, lB, Zn, sum_add_distrib, div_eq_mul_inv, ← mul_sum] at A B C0 C1 ⊢
  --> A : qs 0 * ∑ i, Kr ‖x i - zp (cz 0)‖ + qs 1 * ∑ i, Kr ‖x i - zp (cz 1)‖ ≤ ∑ i, ∑ j < i, Kr ‖x i - x j‖ + … * 2⁻¹ + 6 * (Kr 0 * 2⁻¹)
  --> B : … ≤ ∑ x_1, ∑ x_2 < x_1, ‖x x_1 - x x_2‖⁻¹ + 15 * 1000001e-9
  --> C0 : ∑ i, Vr 0 ‖x i - zp (cz 0)‖ ≤ 4 * 1000000⁻¹ * ∑ i, (‖x i - zp (cz 0)‖ ^ 2)⁻¹ - 4 * ∑ i, ‖x i - zp (cz 0)‖⁻¹ + qs 0 * ∑ i, Kr ‖x i - zp (cz 0)‖ + 6 * 1e-6
  --> C1 : ∑ i, Vr 1 ‖x i - zp (cz 1)‖ ≤ 2 * 1000000⁻¹ * ∑ i, (‖x i - zp (cz 1)‖ ^ 2)⁻¹ - 2 * ∑ i, ‖x i - zp (cz 1)‖⁻¹ + qs 1 * ∑ i, Kr ‖x i - zp (cz 1)‖ + 6 * 1e-6
  --> ⊢ (long)
  linarith
theorem lower (F : AO.Facts) (R : Rad.Facts) (O : One.Facts) (S : Sos.Facts) (T : Two.Facts) (L : Low.Facts) : lowE ≤ quantity := by
  refine (regular_molecule 6 3 nuclei).le_groundEnergy_iff_states.2 fun ψ ⟨a,b,hP,hn⟩ => ?_
  --> ψ : (Fin 6 → Space) → ℝ;  x✝ : (molecule 6 3 nuclei).IsState ψ;  a : ContDiff ℝ (↑⊤) ψ
  --> b : HasCompactSupport ψ;  hP : (molecule 6 3 nuclei).Allowed ψ
  --> hn : ∫ (x : Fin 6 → Space), ψ x ^ 2 = 1  ⊢ lowE ≤ (molecule 6 3 nuclei).energy ψ
  have h : Test ψ := ⟨a,b⟩
  have A := rdm_le F S T L h hP hn
  --> A : -sosC ≤ ∑ i, ∑ p ∈ range nF, ∑ q ∈ range nF, MM p q * rdm₁ ψ i (fn p) (fn q) + Phi (G2 ψ) / 2
  have B := two_le F R T h
  --> B : Phi (G2 ψ) ≤ 2 * ∑ i, ∑ j < i, ∫ (x : Config 6), (Wr ‖x i - x j‖)⁻¹ * ψ x ^ 2
  have C := sum_le_sum (s := univ) fun i _ => onebody_le F R O h i
  --> C : ∑ i, ∑ p ∈ range nF, ∑ q ∈ range nF, MM p q * rdm₁ ψ i (fn p) (fn q) ≤ ∑ i, ((th 2 * ((∫ (x : Config 6), gradSqOf i ψ x) / 2) + ∫ (x : Config 6), Vz 2 (x i) * ψ x ^ 2) + opar 3 * ∫ (x : Config 6), ψ x ^ 2)
  have H (c) := sum_le_sum (s := univ) fun i _ => hardy_nucleus h i (zp (cz c))
  --> H : ∀ (c : ℕ), ∑ i, ∫ (x : Config 6), 1 / ‖x i - zp (cz c)‖ ^ 2 * ψ x ^ 2 ≤ ∑ i, 4 * ∫ (x : Config 6), gradSqOf i ψ x
  have P := ptw R
  --> P : ∀ᵐ (x : Config 6), lowE + sosC + 6 * opar 3 + ∑ i, (Vz 2 (x i) - 4e-6 * (1 / ‖x i - zp (cz 0)‖ ^ 2) - 2e-6 * (1 / ‖x i - zp (cz 1)‖ ^ 2) + ∑ j < i, (Wr ‖x i - x j‖)⁻¹) ≤ (molecule 6 3 nuclei).potential x
  obtain ⟨w,hw⟩ : ∃ w : Space → ℝ, ∀ x, (Wr ‖x‖)⁻¹ = w x := ⟨_, fun _ => rfl⟩
  have sl : Slow w := by simpa only [hw] using slow_inv R
  simp only [hw] at P B
  --> P : ∀ᵐ (x : Config 6), lowE + sosC + 6 * opar 3 + ∑ x_1, (Vz 2 (x x_1) - 4e-6 * (1 / ‖x x_1 - zp (cz 0)‖ ^ 2) - 2e-6 * (1 / ‖x x_1 - zp (cz 1)‖ ^ 2) + ∑ x_2 < x_1, w (x x_1 - x x_2)) ≤ (molecule 6 3 nuclei).potential x
  --> B : Phi (G2 ψ) ≤ 2 * ∑ x, ∑ x_1 < x, ∫ (x_2 : Config 6), w (x_2 x - x_2 x_1) * ψ x_2 ^ 2
  generalize hc : lowE+sosC+6*opar 3 = c at P
  --> c : ℝ;  hc : lowE + sosC + 6 * opar 3 = c
  --> P : ∀ᵐ (x : Config 6), c + … ≤ (molecule 6 3 nuclei).potential x
  have D := integral_mono_ae (μ := volume) (by fun_prop) (by fun_prop) (P.mono fun x hx => mul_le_mul_of_nonneg_right hx (sq_nonneg (ψ x)))
  --> D : ∫ (x : Config 6), (c + ∑ x_1, (Vz 2 (x x_1) - 4e-6 * (1 / ‖x x_1 - zp (cz 0)‖ ^ 2) - 2e-6 * (1 / ‖x x_1 - zp (cz 1)‖ ^ 2) + ∑ x_2 < x_1, w (x x_1 - x x_2))) * ψ x ^ 2 ≤ ∫ (x : Config 6), (molecule 6 3 nuclei).potential x * ψ x ^ 2
  simp only [add_mul, sub_mul, sum_mul, mul_assoc] at D
  --> D : ∫ (x : Config 6), c * ψ x ^ 2 + ∑ x_1, (Vz 2 (x x_1) * ψ x ^ 2 - 4e-6 * (1 / ‖x x_1 - zp (cz 0)‖ ^ 2 * ψ x ^ 2) - 2e-6 * (1 / ‖x x_1 - zp (cz 1)‖ ^ 2 * ψ x ^ 2) + ∑ i < x_1, w (x x_1 - x i) * ψ x ^ 2) ≤ …
  simp (disch := fun_prop) only [integral_add, integral_sub, integral_finsetSum, integral_const_mul] at D
  --> D : (c * ∫ (a : Config 6), ψ a ^ 2) + ∑ x, ((((∫ (a : Config 6), Vz 2 (a x) * ψ a ^ 2) - 4e-6 * ∫ (a : Config 6), 1 / ‖a x - zp (cz 0)‖ ^ 2 * ψ a ^ 2) - 2e-6 * ∫ (a : Config 6), 1 / ‖a x - zp (cz 1)‖ ^ 2 * ψ a ^ 2) + ∑ i < x, ∫ (a : Config 6), w (a x - a i) * ψ a ^ 2) ≤ …
  have K := mul_le_mul_of_nonneg_right O.2.2.2.1.2.1 (show 0 ≤ ∑ i, ∫ x, gradSqOf i ψ x by unfold gradSqOf; /-> ⊢ 0 ≤ ∑ i, ∫ (x : Config 6), ∑ k, pd (unitOf i k) ψ x ^ 2 -/ positivity)
  --> K : th 2 * ∑ i, ∫ (x : Config 6), gradSqOf i ψ x ≤ 0.999952 * ∑ i, ∫ (x : Config 6), gradSqOf i ψ x
  rw [energy_eq (by fun_prop) h.trial]
  --> ⊢ lowE ≤ ∑ i, (∫ (x : Config 6), gradSqOf i ψ x) / (2 * (molecule 6 3 nuclei).mass i) + ∫ (x : Fin 6 → Space), (molecule 6 3 nuclei).potential x * ψ x ^ 2
  simp only [show ∀ i, (molecule 6 3 nuclei).mass i = 1 from fun _ => rfl, hn, sum_add_distrib, sum_sub_distrib, ← mul_sum, ← sum_div, sum_const, card_univ, Fintype.card_fin, nsmul_eq_mul, Nat.cast_ofNat, mul_one] at C H D ⊢
  --> C : … ≤ (th 2 * ((∑ i, ∫ (x : Config 6), gradSqOf i ψ x) / 2) + ∑ x, ∫ (x_1 : Config 6), Vz 2 (x_1 x) * ψ x_1 ^ 2) + 6 * opar 3
  --> H : ∀ (c : ℕ), … ≤ 4 * ∑ i, ∫ (x : Config 6), gradSqOf i ψ x
  --> D : c + ((((∑ x, ∫ (a : Config 6), Vz 2 (a x) * ψ a ^ 2) - 4e-6 * ∑ i, ∫ (a : Config 6), 1 / ‖a i - zp (cz 0)‖ ^ 2 * ψ a ^ 2) - 2e-6 * ∑ i, ∫ (a : Config 6), 1 / ‖a i - zp (cz 1)‖ ^ 2 * ψ a ^ 2) + ∑ x, …) ≤ …
  --> ⊢ lowE ≤ (∑ i, ∫ (x : Config 6), gradSqOf i ψ x) / 2 + …
  linarith [H 0, H 1]
end
end

-- Module Up
def Up.Facts : Prop :=
  (∀ «a» : ℕ, «a» < (Numerics.«uK») → ((∀ «i» : ℕ, «i» < (6 : ℕ) → (∀ «j» : ℕ, «j» < (6 : ℕ) → ((Numerics.«uA» «a» «i» «j») = (Numerics.«uA» «a» «j» «i»)))) ∧ (Numerics.psd (6 : ℕ) fun «i» «j» : ℕ => ((Numerics.«uA» «a» «i» «j») - (if («i» = «j») then (0.000001 : ℝ) else (0 : ℝ)))))) ∧
  True
section
noncomputable section
open QM QM.ECG Numerics Finset Real
lemma uinv_eq (u d) : uinv u d = qm_avg_inv u (d^2) := by
  simp only [uinv]; split_ifs with h; swap; /-> h : ¬1 / 1099511627776 < |d| * |d| * |d|  ⊢ qm_avg_inv u (d ^ 2) = qm_avg_inv u (d ^ 2) -/ rfl
  --> h : 1 / 1099511627776 < |d| * |d| * |d|  ⊢ erf (|d| / √u) / |d| = qm_avg_inv u (d ^ 2)
  have r : |d| ≠ 0 := fun e => by rw [e] at h; /-> h : 1 / 1099511627776 < 0 * 0 * 0;  e : |d| = 0  ⊢ False -/ norm_num at h
  rcases le_total u 0 with k|k
  --> k : u ≤ 0
  · simp [qm_avg_inv, sqrt_eq_zero_of_nonpos k, Numerics.erf, sqrt_mul pi_pos.le]
  --> k : 0 ≤ u
  rw [div_eq_inv_mul |d|, ← softCoulomb_eq_erf _ r, softCoulomb_eq_boys, qm_avg_inv, inv_pow, sq_sqrt k, sq_abs, sqrt_mul pi_pos.le, inv_mul_eq_div]; /-> ⊢ 2 * (√u)⁻¹ / √π * boys 0 (d ^ 2 / u) = 2 / (√π * √u) * boys 0 (d ^ 2 / u) -/ ring
def uS (i k : ℕ) : ℝ := if k = 2 then us i else 0
def uG (a : ℕ) := gauss (square 6 (uA a)) (points 6 uS)
abbrev mol := molecule 6 3 nuclei
variable (U : Up.Facts)
include U
lemma uPD {a} (h : a<uK) : (square 6 (uA a)).PosDef := posDef_square (by norm_num) (U.1 a h).1 (U.1 a h).2
lemma uel_eq (E) {a b} (ha : a<uK) (hb : b<uK) (p) : uel E a b p = form mol (uG a) (fun x => uG b (x ∘ (spinPerm 6 3 p).symm)) - E*∫ x, uG a x*uG b (x ∘ (spinPerm 6 3 p).symm) := by
  have A := uPD U ha
  --> A : (square 6 (uA a)).PosDef
  obtain ⟨B,e⟩ := permute_tables (q := uP p) (uPD U hb) (spinPerm_val (up := 3) p) uS
  --> B : (square 6 fun i j => uA b (uP p i) (uP p j)).PosDef
  --> e : ∀ (x : Fin 6 → Space), gauss (square 6 (uA b)) (points 6 uS) (x ∘ ⇑(Equiv.symm (spinPerm 6 3 p))) = gauss (square 6 fun i j => uA b (uP p i) (uP p j)) (points 6 fun i => uS (uP p i)) x
  simp only [uG, e]
  --> ⊢ uel E a b p = (form mol (gauss (square 6 (uA a)) (points 6 uS)) fun x => gauss (square 6 fun i j => uA b (uP p i) (uP p j)) (points 6 fun i => uS (uP p i)) x) - E * ∫ (x : Config 6), gauss (square 6 (uA a)) (points 6 uS) x * gauss (square 6 fun i j => uA b (uP p i) (uP p j)) (points 6 fun i => uS (uP p i)) x
  rw [form_gauss (Weight.molecule _ _) A B, integral_gauss_mul A B, avg_molecule (A.add B).inv]
  unfold uel; extract_lets C0 C1 C2 C3 C4 C5 C6 y m g
  --> C0 C1 C2 C3 C4 C5 C6 : ℕ → ℕ → ℝ;  y m g : ℕ → ℝ  ⊢ (long)
  have e1 : C1 = eliminate C0 1 := rfl
  have st {k} {C : ℕ → ℕ → ℝ} (h : C = eliminate C0 k) : (fun i j => qm_eliminate k i j (C i j) (C i k) (C k j) (C k k)) = eliminate C0 (k+1) := by subst h; /-> ⊢ (fun i j => qm_eliminate k i j (eliminate C0 k i j) (eliminate C0 k i k) (eliminate C0 k k j) (eliminate C0 k k k)) = eliminate C0 (k + 1) -/ rfl
  have e2 : C2 = eliminate C0 2 := st e1
  have e3 : C3 = eliminate C0 3 := st e2
  have e4 : C4 = eliminate C0 4 := st e3
  have e5 : C5 = eliminate C0 5 := st e4
  have e6 : C6 = eliminate C0 6 := st e5
  obtain ⟨h1,h2,h3,h4⟩ := of_tables A B uS (fun i => uS (uP p i)) C0 C6 (fun i k => if k = 2 then m i else 0) rfl e6 (by ext i k; /-> i k : ℕ  ⊢ (if k = 2 then m i else 0) = ∑ j ∈ range 6, C6 i j * ∑ l ∈ range 6, (uA a j l * uS l k + uA b (uP p j) (uP p l) * uS (uP p l) k) -/ by_cases h : k=2 <;> simp [uS,h,m,y])
  --> h1 : (square 6 (uA a) + square 6 fun i j => uA b (uP p i) (uP p j))⁻¹ = square 6 C6
  --> h2 : centre (square 6 (uA a)) (square 6 fun i j => uA b (uP p i) (uP p j)) (points 6 uS) (points 6 fun i => uS (uP p i)) = points 6 fun i k => if k = 2 then m i else 0
  --> h3 : overlap (square 6 (uA a)) (square 6 fun i j => uA b (uP p i) (uP p j)) (points 6 uS) (points 6 fun i => uS (uP p i)) = rexp (∑ i ∈ range 6, ∑ k ∈ range 3, (uS i k - uS (uP p i) k) * ∑ j ∈ range 6, uA a i j * ((if k = 2 then m j else 0) - uS j k)) * √(π ^ 6 / ∏ k ∈ range 6, eliminate C0 k k k) ^ 3
  --> h4 : ∀ (i : Fin 6), kineticRatio (square 6 (uA a)) (square 6 fun i j => uA b (uP p i) (uP p j)) (points 6 uS) (points 6 fun i => uS (uP p i)) i = 3 * ∑ j ∈ range 6, uA a (↑i) j * ∑ l ∈ range 6, C6 j l * uA b (uP p ↑i) (uP p l) - 2 * ∑ k ∈ range 3, (∑ j ∈ range 6, uA a (↑i) j * ((if k = 2 then m j else 0) - uS j k)) ^ 2
  --> ⊢ (long)
  have d : ∏ k ∈ range 6, eliminate C0 k k k = C0 0 0*C1 1 1*C2 2 2*C3 3 3*C4 4 4*C5 5 5 := by
    simp only [prod_range_succ, prod_range_zero, one_mul, ← e1, ← e2, ← e3, ← e4, ← e5]; /-> ⊢ eliminate C0 0 0 0 * C1 1 1 * C2 2 2 * C3 3 3 * C4 4 4 * C5 5 5 = … -/ rfl
  have s3 (f : ℕ → ℝ) : ∑ k ∈ range 3, f k = f 0+f 1+f 2 := by simp [sum_range_succ]
  have nr : nuclearRepulsion nuclei = uRep := by
    have : ‖(!₂[0,0,-5.286] : Space) - !₂[0,0,2.643]‖ = 7.929 := by
      rw [← sq_eq_sq₀ (norm_nonneg _) (by norm_num)]; simp [EuclideanSpace.norm_sq_eq, Fin.sum_univ_three]; /-> ⊢ (-5.286 - 2.643) ^ 2 = 7.929 ^ 2 -/ norm_num
    simp only [nuclei, nuclearRepulsion, List.map, this, uRep]; /-> ⊢ [2 * 4 / 7.929].sum + ([].sum + 0) = 8 / 7.929 -/ norm_num
  have io (i : Fin 6) (f : ℕ → ℝ) : ∑ j ∈ range i, f j = ∑ j ∈ Iio i, f j := by rw [← Nat.Iio_eq_range, ← Fin.map_valEmbedding_Iio, sum_map]; /-> ⊢ ∑ x < i, f (Fin.valEmbedding x) = ∑ j < i, f ↑j -/ rfl
  simp only [h1,h2,h3,h4,d,nr,uinv_eq,s3]
  rw [mul_comm E, ← mul_sub]
  refine congrArg₂ _ (by simp [uS,g]) (congrArg₂ _ (congrArg₂ _ ?_ (congrArg₂ _ ?_ rfl)) rfl)
  · rw [sum_range]; simp [uS,g,molecule]
  · rw [sum_range]; refine sum_congr rfl fun i _ => ?_
    --> i : Fin 6;  x✝ : i ∈ univ  ⊢ (long)
    rw [io]; simp [nuclei, square, points, EuclideanSpace.norm_sq_eq, Fin.sum_univ_three, us]
theorem upper {E} (h : uQ E < 0) : quantity < E := by
  have t {a} (h : a<uK) : Trial (uG a) := trial_gauss (uPD U h) _
  have ta (a) (h : a ∈ range uK) := trial_antisym 3 (t (mem_range.1 h))
  --> ta : ∀ a ∈ range uK, Trial (antisym 3 (uG a))
  have n : qm_perms 6 3 = 36 := by simp [qm_perms.eq_1 6, qm_perms.eq_1 5, qm_perms.eq_1 4, qm_perms.eq_1 3, qm_perms.eq_1 2, qm_perms.eq_1 1, qm_perms.eq_1 0, qm_choices]
  obtain ⟨M,hM⟩ : ∃ M : ℕ → ℕ → ℝ, ∀ a b, M a b = form mol (antisym 3 (uG a)) (antisym 3 (uG b)) - E*∫ x, antisym 3 (uG a) x*antisym 3 (uG b) x := ⟨_, fun _ _ => rfl⟩
  have sy (a b) : M a b = M b a := by rw [hM, hM, form_comm]; /-> ⊢ form mol (antisym 3 (uG b)) (antisym 3 (uG a)) - E * ∫ (x : Config 6), antisym 3 (uG a) x * antisym 3 (uG b) x = form mol (antisym 3 (uG b)) (antisym 3 (uG a)) - E * ∫ (x : Config 6), antisym 3 (uG b) x * antisym 3 (uG a) x -/ simp only [mul_comm]
  have e {a b} (ha : a<uK) (hb : b<uK) : M a b = 36*uM E a b := by
    rw [hM, form_antisym (Weight.molecule _ _) (fun _ _ => rfl) (fun _ _ => molecule_potential_comp ..) (t ha) (t hb), integral_antisym (t ha).memLp (t hb).memLp, n]
    --> ⊢ (↑36 * ∑ p ∈ range 36, qm_perm_sign 6 3 p * form (molecule 6 3 nuclei) (uG a) fun x => uG b (x ∘ ⇑(Equiv.symm (spinPerm 6 3 p)))) - E * (↑36 * ∑ p ∈ range 36, qm_perm_sign 6 3 p * ∫ (x : Config 6), uG a x * uG b (x ∘ ⇑(Equiv.symm (spinPerm 6 3 p)))) = 36 * uM E a b
    simp only [uM, uel_eq U E ha hb, mul_sub, sum_sub_distrib, mul_left_comm _ E, ← mul_sum]; push_cast; /-> ⊢ (36 * …) - E * (36 * …) = (36 * ∑ x ∈ range 36, qm_perm_sign 6 3 x * form mol (uG a) fun x_1 => uG b (x_1 ∘ ⇑(Equiv.symm (spinPerm 6 3 x)))) - E * (36 * ∑ i ∈ range 36, qm_perm_sign 6 3 i * ∫ (x : Config 6), uG a x * uG b (x ∘ ⇑(Equiv.symm (spinPerm 6 3 i)))) -/ ring
  have q (n) (hn : n ≤ uK) : ∑ a ∈ range n, ∑ b ∈ range n, uc a*M a b*uc b = 36*∑ a ∈ range n, uc a*(2*∑ b ∈ range a, uM E a b*uc b+uM E a a*uc a) := by
    induction n with
    --> n : qm_perms 6 3 = 36;  hn : 0 ≤ uK
    --> ⊢ ∑ a ∈ range 0, ∑ b ∈ range 0, uc a * M a b * uc b = 36 * ∑ a ∈ range 0, …
    | zero => simp
    | succ n ih =>
      --> ih : n ≤ uK → ∑ a ∈ range n, ∑ b ∈ range n, uc a * M a b * uc b = 36 * ∑ a ∈ range n, uc a * (2 * ∑ b ∈ range a, uM E a b * uc b + uM E a a * uc a)
      --> hn : n + 1 ≤ uK
      --> ⊢ ∑ a ∈ range (n + 1), ∑ b ∈ range (n + 1), uc a * M a b * uc b = 36 * ∑ a ∈ range (n + 1), …
      have : ∑ a ∈ range n, uc a*M a n*uc n + ∑ b ∈ range n, uc n*M n b*uc b = 72*uc n*∑ b ∈ range n, uM E n b*uc b := by
        rw [← sum_add_distrib, mul_sum]; /-> ⊢ ∑ x ∈ range n, (uc x * M x n * uc n + uc n * M n x * uc x) = ∑ i ∈ range n, 72 * uc n * (uM E n i * uc i) -/ exact sum_congr rfl fun b hb => by rw [sy b, e hn ((mem_range.1 hb).trans hn)]; /-> b : ℕ;  hb : b ∈ range n  ⊢ uc b * (36 * uM E n b) * uc n + uc n * (36 * uM E n b) * uc b = 72 * uc n * (uM E n b * uc b) -/ ring
      simp only [sum_range_succ, sum_add_distrib, e hn hn]; /-> ⊢ ∑ x ∈ range n, ∑ b ∈ range n, uc x * M x b * uc b + ∑ b ∈ range n, uc n * M n b * uc b + (∑ x ∈ range n, uc x * M x n * uc n + uc n * (36 * uM E n n) * uc n) = 36 * (∑ a ∈ range n, … + uc n * (2 * ∑ b ∈ range n, uM E n b * uc b + uM E n n * uc n)) -/ linarith [ih (by omega)]
  refine (regular_molecule 6 3 nuclei).groundEnergy_lt (φ := fun x => ∑ a ∈ range uK, uc a*antisym 3 (uG a) x) ((smoothable_pauli 3).admits (Trial.sum _ fun a h => by have := t (mem_range.1 h); fun_prop) fun i j a b x => by simp [pauli_antisym 3 _ i j a b x]) ?_
  --> ⊢ ((molecule 6 3 nuclei).energy fun x => ∑ a ∈ range uK, uc a * antisym 3 (uG a) x) < E * ∫ (x : Config 6), (∑ a ∈ range uK, uc a * antisym 3 (uG a) x) ^ 2
  simp only [sq]
  --> ⊢ … < E * ∫ (x : Config 6), … * ∑ a ∈ range uK, uc a * antisym 3 (uG a) x
  rw [← form_self, form_sum_sum (Weight.molecule _ _) _ _ _ _ ta ta, integral_sum_mul_sum _ _ _ _ fun a ha b hb => (ta a ha).memLp.integrable_mul (p := 2) (q := 2) (ta b hb).memLp]
  --> ⊢ ∑ i ∈ range uK, ∑ j ∈ range uK, uc i * form (molecule 6 3 nuclei) (antisym 3 (uG i)) (antisym 3 (uG j)) * uc j < E * ∑ i ∈ range uK, ∑ j ∈ range uK, (uc i * ∫ (x : Config 6), antisym 3 (uG i) x * antisym 3 (uG j) x) * uc j
  have := q uK le_rfl
  --> this : ∑ a ∈ range uK, ∑ b ∈ range uK, uc a * M a b * uc b = 36 * ∑ a ∈ range uK, uc a * (2 * ∑ b ∈ range a, uM E a b * uc b + uM E a a * uc a)
  simp only [hM, mul_sub, sub_mul, sum_sub_distrib, mul_left_comm _ E, mul_assoc E, ← mul_sum] at this
  --> this : ∑ x ∈ range uK, ∑ x_1 ∈ range uK, uc x * form mol (antisym 3 (uG x)) (antisym 3 (uG x_1)) * uc x_1 - E * ∑ i ∈ range uK, ∑ i_1 ∈ range uK, (uc i * ∫ (x : Config 6), antisym 3 (uG i) x * antisym 3 (uG i_1) x) * uc i_1 = …
  unfold uQ at h; /-> h : ∑ a ∈ range uK, uc a * (2 * ∑ b ∈ range a, uM E a b * uc b + uM E a a * uc a) < 0 -/ linarith
end
end

-- Module Main
def Main.Facts : Prop :=
  ((-(17.622536 : ℝ)) ≤ (Numerics.«lowE»)) ∧
  (((Numerics.«uQ» (-(17.566045 : ℝ)))) < (0 : ℝ)) ∧
  True
theorem Facts.AO (h : _root_.Facts) : AO.Facts :=
  ⟨h.1, h.2.1, h.2.2.1, h.2.2.2.1, h.2.2.2.2.1, trivial⟩
theorem Facts.Rad (h : _root_.Facts) : Rad.Facts := …  -- left out, as it's much like another proof
theorem Facts.One (h : _root_.Facts) : One.Facts := …  -- left out, as it's much like another proof
theorem Facts.Sos (h : _root_.Facts) : Sos.Facts :=
  ⟨h.2.2.2.2.2.2.2.2.2.2.2.2.2.2.2.1, h.2.2.2.2.2.2.2.2.2.2.2.2.2.2.2.2.1, trivial⟩
theorem Facts.Two (h : _root_.Facts) : Two.Facts := …  -- left out, as it's much like another proof
theorem Facts.Low (h : _root_.Facts) : Low.Facts :=
  ⟨h.2.2.2.2.2.2.2.2.2.2.2.2.2.2.2.2.2.2.2.2.2.2.2.2.1, h.2.2.2.2.2.2.2.2.2.2.2.2.2.2.2.2.2.2.2.2.2.2.2.2.2.1, h.2.2.2.2.2.2.2.2.2.2.2.2.2.2.2.2.2.2.2.2.2.2.2.2.2.2.1, h.2.2.2.2.2.2.2.2.2.2.2.2.2.2.2.2.2.2.2.2.2.2.2.2.2.2.2.1, trivial⟩
theorem Facts.Up (h : _root_.Facts) : Up.Facts :=
  ⟨h.2.2.2.2.2.2.2.2.2.2.2.2.2.2.2.2.2.2.2.2.2.2.2.2.2.2.2.2.1, trivial⟩
theorem Facts.Main (h : _root_.Facts) : Main.Facts := …  -- left out, as it's much like another proof
section
theorem main : Facts → Claim (-17.622536) ∧ ¬Claim (-17.566045) := fun h =>
  ⟨le_trans h.Main.1 (lower h.AO h.Rad h.One h.Sos h.Two h.Low), not_le.2 (upper h.Up h.Main.2.1)⟩
end
```
